# Hydrogen peroxide: a lower bound proved in Lean

## Problem

I want a rigorous lower bound on the ground-state energy of hydrogen peroxide H₂O₂ at its equilibrium geometry, with an O–O bond of 2.745 bohr, O–H bonds of 1.817 bohr and a twist of 112.5 degrees. The Hamiltonian is the nonrelativistic Coulomb one, with fixed point nuclei, and the energy includes their repulsion. The known value is -151.564 hartree.

## Result

The exact value is at least -158.6252. That is below the reference value by 4.7% of that value's size.

## The claim in Lean 4

```lean
import Mathlib

open MeasureTheory

abbrev Space := EuclideanSpace ℝ (Fin 3)

/-- The Coulomb energy of electrons at `x`, among nuclei given as (charge, position). -/
noncomputable def potential {N : ℕ} (nuclei : List (ℝ × Space)) (x : Fin N → Space) : ℝ :=
  ∑ i, ((∑ j ∈ Finset.Iio i, 1 / ‖x i - x j‖) - (nuclei.map fun n => n.1 / ‖x i - n.2‖).sum)

noncomputable def kinetic {N : ℕ} (ψ : (Fin N → Space) → ℝ) (x : Fin N → Space) : ℝ :=
  ∑ i, ∑ k, fderiv ℝ ψ x (Pi.single i (EuclideanSpace.single k 1)) ^ 2 / 2

/-- Every state of `N` electrons, of which the first `up` have spin up, has energy at least `E`. -/
def EnergyAtLeast (N up : ℕ) (nuclei : List (ℝ × Space)) (E : ℝ) : Prop :=
  ∀ ψ : (Fin N → Space) → ℝ, ContDiff ℝ (⊤ : ℕ∞) ψ → HasCompactSupport ψ →
    (∀ i j : Fin N, i ≠ j → (i.val < up ↔ j.val < up) → ∀ x, ψ (x ∘ Equiv.swap i j) = -ψ x) →
    E * ∫ x, ψ x ^ 2 ≤ ∫ x, (kinetic ψ x + potential nuclei x * ψ x ^ 2)

/-- The Coulomb repulsion of the nuclei, with each pair counted once. -/
noncomputable def nuclearRepulsion : List (ℝ × Space) → ℝ
  | [] => 0
  | n :: rest => (rest.map fun m => n.1 * m.1 / ‖n.2 - m.2‖).sum + nuclearRepulsion rest

/-- The electrons' energy plus the nuclei's repulsion is at least `E` in every state. -/
def TotalEnergyAtLeast (N up : ℕ) (nuclei : List (ℝ × Space)) (E : ℝ) : Prop :=
  EnergyAtLeast N up nuclei (E - nuclearRepulsion nuclei)

def Claim (bound : ℝ) : Prop :=
  TotalEnergyAtLeast 18 9
    [(8, !₂[0, 1.3723, 0]), (8, !₂[0, -1.3723, 0]), (1, !₂[1.4882, 1.6879, 0.9944]),
      (1, !₂[-1.4882, -1.6879, 0.9944])] bound
```

## Numerical facts

These assertions were checked in ball arithmetic. The proof assumes them, as the proposition `Facts` about exact real numbers, with their definitions in the namespace `Numerics`. A body of `...` stands for an array in the certificate.

```python
bits = 128

def dim(i: Nat) -> Nat: ...
def par(i: Nat) -> Real: ...
m = dim(0)    # active orbitals
nP = dim(1)   # all orbitals
nS = dim(2)   # primitives of the active orbitals
nB = dim(3)   # primitives of all orbitals
nF = dim(4)   # Gaussians that fit residuals
nW = dim(5)   # windows
nN = dim(6)   # Gaussians per nucleus
nA = dim(7)   # Gaussians that fit potentials
oW = dim(8)
oA = dim(9)
nC = dim(10)  # classes of active orbitals
nK = dim(11)  # scales of windows
nL = dim(12)  # one-dimensional factors of windows
nX = dim(13)  # boxes
nG = dim(14)  # terms of the Green function
nH = dim(15)  # orbitals in the hole bound
nM = dim(16)  # largest number of grid nodes
mu = par(0)
th = par(1)
eta = par(2)
th1 = par(3)
k0 = par(4)
k1 = par(5)
epsG = par(6)
epsR = par(7)

def dl(i: Nat, j: Nat) -> Real:
    return 1 if i == j else 0
def tri(i: Nat, j: Nat) -> Nat:
    return max(i, j) * (max(i, j) + 1) // 2 + min(i, j)

# ---- The list of all Gaussians, and their integrals
def rawA(k: Nat) -> Real: ...
def rawZ(k: Nat, d: Nat) -> Real: ...
def zn(k: Nat) -> Nat: ...
def RN(n: Nat, d: Nat) -> Real:
    return ((1.3723 if n == 0 else -1.3723) if d == 1 else 0) if n < 2 else (1.4882 if n == 2 else -1.4882) if d == 0 else (1.6879 if n == 2 else -1.6879) if d == 1 else 0.9944
@table(oA + nA, 3)
def GZ(k: Nat, d: Nat) -> Real:
    return RN(zn(k), d) if zn(k) < 4 else rawZ(k, d)
@table(oA + nA)
def GA(k: Nat) -> Real:
    return rawA(k) if 0 < rawA(k) else 1
def g1(a: Real, z: Real, x: Real) -> Real:
    return exp(-a * (x - z) ** 2)
def nn(i: Nat, j: Nat) -> Real:
    return -(GA(i) * GA(j) * ((GZ(i, 0) - GZ(j, 0)) ** 2 + (GZ(i, 1) - GZ(j, 1)) ** 2 + (GZ(i, 2) - GZ(j, 2)) ** 2))
p32 = pi * sqrt(pi)
def ker(t: Real, u: Real) -> Real:
    return exp(u / t) / (t * sqrt(t))
@table(nF, nF)
def ov(i: Nat, j: Nat) -> Real:
    return p32 * ker(GA(i) + GA(j), nn(i, j))
@table(nF, nA)
def nFA(i: Nat, k: Nat) -> Real:
    return nn(i, oA + k)
@table(nB, nF)
def nBF(i: Nat, j: Nat) -> Real:
    return nn(i, j)
@table(nA, nA)
def nAA(k: Nat, l: Nat) -> Real:
    return nn(oA + k, oA + l)
def ov3(i: Nat, j: Nat, k: Nat) -> Real:
    return p32 * ker(GA(i) + GA(j) + GA(k), nn(i, j) + nn(i, k) + nn(j, k))
@table(nB, nF)
def lap2(i: Nat, j: Nat) -> Real:
    return ov(i, j) * (GA(i) * GA(j) / (GA(i) + GA(j))) * (6 + 4 * (nn(i, j) / (GA(i) + GA(j))))
def lap3(i: Nat, j: Nat, k: Nat) -> Real:
    t = GA(i) + GA(j) + GA(k)
    return ov3(i, j, k) * (6 * GA(i) - 4 * GA(i) ** 2 * (3 / (2 * t) + sum(((GA(j) * (GZ(j, d) - GZ(i, d)) + GA(k) * (GZ(k, d) - GZ(i, d))) / t) ** 2 for d in range(3))))
def laplap(i: Nat, j: Nat) -> Real:
    u = nn(i, j) / (GA(i) + GA(j))
    return ov(i, j) * (GA(i) * GA(j) / (GA(i) + GA(j))) ** 2 * (60 + 80 * u + 16 * u ** 2)

# ---- Exactly orthonormal orbitals, by Gram-Schmidt
def rawC(i: Nat, a: Nat) -> Real: ...
@table(nP, nB)
def rawH(j: Nat, a: Nat) -> Real:
    return sum(rawC(j, b) * ov(a, b) for b in range(nB))
@table(nP, nP)
def Lc(j: Nat, i: Nat) -> Real:
    return sum(rawC(j, a) * rawH(i, a) for a in range(nB)) - sum(Lc(k, j) / Lc(k, k) * Lc(k, i) for k in range(j))
@table(nP, nB)
def Un(j: Nat, a: Nat) -> Real:
    return rawC(j, a) - sum(Lc(k, j) / Lc(k, k) * Un(k, a) for k in range(j))
@table(nP, nB)
def Cf(j: Nat, a: Nat) -> Real:
    return 1 / sqrt(Lc(j, j)) * Un(j, a)
def cl(i: Nat) -> Nat: ...
def lm(c: Nat) -> Nat:
    return nB if c == 0 else nS
assert (0 < m and m <= nP and nH <= m and nS <= nB and nB <= nF and all(0 < Lc(j, j) for j in range(nP))
    and all(a < nS or Cf(p, a) == 0 for p in range(m) for a in range(nB))
    and all(cl(i) <= nC and ((i < m and cl(i) != 0) or (m <= i and cl(i) == 0)) for i in range(nP)))

# ---- Sums of Gaussians above and below 1/r
def ka(s: Nat) -> Real: ...
def kw(s: Nat) -> Real: ...
def kt(s: Nat) -> Real: ...
def nuc(n: Nat, j: Nat) -> Real: ...
def ne0(n: Nat) -> Real: ...
def ne1(n: Nat) -> Real: ...
def nua(n: Nat, j: Nat) -> Real: ...
nR = dim(17)
@table(nR + 1)
def rad(i: Nat) -> Real:
    return 0 if i == 0 else exp(par(8) + par(9) * i)
@table(nK)
def kc(s: Nat) -> Real:
    return 2 * kw(s) * kt(s) ** 3
assert (0 < rad(nR) and all(0 < ka(s) and 0 < kw(s) and 0 < kt(s) for s in range(nK))
    and all(rad(i + 1) * sum(kc(s) * exp(-ka(s) * rad(i) ** 2) for s in range(nK)) <= 1 for i in range(nR))
    and sum(kc(s) / ka(s) for s in range(nK)) <= rad(nR))
assert all(0 < ne1(n) and 1 <= ne0(n) * rad(nR) and all(0 < nua(n, j) and 0 <= nuc(n, j) for j in range(nN))
    and all(1 / rad(i + 1) <= ne1(n) / rad(i + 1) ** 2 or (0 < rad(i) and 1 / rad(i) <= ne1(n) / rad(i + 1) ** 2 + ne0(n)
        + sum(nuc(n, j) * exp(-nua(n, j) * rad(i + 1) ** 2) for j in range(nN))) for i in range(nR)) for n in range(2))
def ZN(n: Nat) -> Real:
    return 8 if n < 2 else 1

# ---- Windows lie on lattices, whose theta functions are bounded
def ws(w: Nat) -> Nat: ...
def wi(w: Nat, d: Nat) -> Nat: ...
def ln(s: Nat, d: Nat) -> Nat: ...
def lz(s: Nat, d: Nat, i: Nat) -> Real: ...
def l0(s: Nat, d: Nat) -> Real: ...
def lh(s: Nat, d: Nat) -> Real: ...
nT = dim(18)
def up(a: Real, z: Real, x: Real, h: Real) -> Real:
    return exp(-a * (x - z) ** 2 + a * h ** 2 / 4)
assert all(0 < lh(s, d) and all(l0(s, d) <= lz(s, d, i) and lz(s, d, i) <= l0(s, d) + lh(s, d) * nT for i in range(ln(s, d)))
    and sum(g1(4 * ka(s), lz(s, d, i), l0(s, d)) + g1(4 * ka(s), lz(s, d, i), l0(s, d) + lh(s, d) * nT) for i in range(ln(s, d))) <= kt(s)
    and all(sum(up(4 * ka(s), lz(s, d, i), l0(s, d) + lh(s, d) * j, lh(s, d)) for i in range(ln(s, d))) <= kt(s) for j in range(nT + 1))
    for s in range(nK) for d in range(3))
assert all(ws(w) < nK and all(wi(w, d) < ln(ws(w), d) for d in range(3))
    and all(ws(v) != ws(w) or wi(v, 0) != wi(w, 0) or wi(v, 1) != wi(w, 1) or wi(v, 2) != wi(w, 2) for v in range(w)) for w in range(nW))

# The Gaussians in the exact potentials: windows, squared windows, and those at the nuclei
nV = nW + nW + 4 * nN
@table(nV)
def VA(k: Nat) -> Real:
    return 2 * ka(ws(k)) if k < nW else 4 * ka(ws(k - nW)) if k < nW + nW else nua((k - (nW + nW)) % 4 // 2, (k - (nW + nW)) // 4)
@table(nV, 3)
def VZ(k: Nat, d: Nat) -> Real:
    return lz(ws(k), d, wi(k, d)) if k < nW else lz(ws(k - nW), d, wi(k - nW, d)) if k < nW + nW else RN((k - (nW + nW)) % 4, d)
# Equal one-dimensional factors are shared: factor fi(k, d) is that of Gaussian rep(d, fi(k, d))
def fi(k: Nat, d: Nat) -> Nat: ...
def rep(d: Nat, t: Nat) -> Nat: ...
assert all(0 < VA(k) and all(rep(d, fi(k, d)) == k or (VA(rep(d, fi(k, d))) == VA(k) and VZ(rep(d, fi(k, d)), d) == VZ(k, d)) for d in range(3)) for k in range(nV))
def i3(a: Real, x: Real, b: Real, y: Real, c: Real, z: Real) -> Real:
    return sqrt(pi / (a + b + c)) * exp(-(a * b * (x - y) ** 2 + a * c * (x - z) ** 2 + b * c * (y - z) ** 2) / (a + b + c))
@table(3, nL, nS, nS)
def T1(d: Nat, t: Nat, a: Nat, b: Nat) -> Real:
    return i3(GA(a), GZ(a, d), GA(b), GZ(b, d), VA(rep(d, t)), VZ(rep(d, t), d))
def T3(k: Nat, a: Nat, b: Nat) -> Real:
    return T1(0, fi(k, 0), a, b) * T1(1, fi(k, 1), a, b) * T1(2, fi(k, 2), a, b)
@table(nV, nS, m)
def Hf(k: Nat, a: Nat, q: Nat) -> Real:
    return sum(Cf(q, b) * T3(k, a, b) for b in range(a)) + Cf(q, a) * T3(k, a, a) / 2
@table(nV, m, m)
def gl(k: Nat, p: Nat, q: Nat) -> Real:
    return sum(Cf(p, a) * Hf(k, a, q) + Cf(q, a) * Hf(k, a, p) for a in range(nS)) if q <= p else 0
def gm(k: Nat, p: Nat, q: Nat) -> Real:
    return gl(k, p, q) if q <= p else gl(k, q, p)
@table(nW, m, m)
def sm(w: Nat, p: Nat, q: Nat) -> Real:
    return gm(nW + w, p, q) - sum(gm(w, p, r) * gm(w, r, q) for r in range(m))

# ---- The sum-of-squares certificate of each window (mirror images share their data)
def wdat(i: Nat, u: Nat) -> Real: ...
def hdat(p: Nat, k: Nat, u: Nat) -> Real: ...
def wty(w: Nat) -> Nat: ...
def sgn(i: Nat, p: Nat) -> Real: ...
def tix(a: Nat, b: Nat, e: Nat, f: Nat) -> Nat: ...
def wd(w: Nat, i: Nat) -> Real:
    return wdat(i, w // 2)
def bc(w: Nat, c: Nat) -> Nat:
    return 0 if c <= wty(w) else 1
@table(nW, m)
def bk(w: Nat, p: Nat) -> Nat:
    return bc(w, cl(p))
def sel(j: Nat, y: Nat) -> Real:
    return 1 if y < 2 and (j == y or j == 2) else 0
def YG(w: Nat, i: Nat, j: Nat) -> Real:
    return wd(w, tri(i, j))
def YK(w: Nat, j: Nat, a: Nat, b: Nat) -> Real:
    return wd(w, 55 + 6 * j + tri(a, b))
def YS(w: Nat, j: Nat) -> Real:
    return wd(w, 73 + j)
def kap(w: Nat, j: Nat) -> Real:
    return wd(w, 76 + j)
def smx(w: Nat, j: Nat) -> Real:
    return wd(w, 79 + j)
def YU(w: Nat, j: Nat, a: Nat, b: Nat) -> Real:
    return wd(w, 82 + 3 * j + tri(a, b))
def YH(w: Nat) -> Real:
    return wd(w, 88)
def YB(w: Nat, y: Nat, a: Nat) -> Real:
    return wd(w, 89 + 4 * y + a)
def y2(w: Nat, a: Nat, b: Nat) -> Real:
    return wd(w, 101 + tri(a, b))
def yM(w: Nat, y: Nat, a: Nat, b: Nat) -> Real:
    return wd(w, 107 + 3 * y + tri(a, b))
@table(2, 2, 2, 2, nW)
def yT(a: Nat, b: Nat, e: Nat, f: Nat, w: Nat) -> Real:
    return wd(w, 113 + tix(a, b, e, f))
def YQ(w: Nat, a: Nat, b: Nat, e: Nat, f: Nat) -> Real:
    return YG(w, 3 * a + b, 3 * e + f) - (YU(w, 0, a, e) + YU(w, 1, a, e) + dl(a, 0) * dl(e, 0) * YH(w) if a < 2 and e < 2 and b == 2 and f == 2 else 0)
def YD(w: Nat, a: Nat, b: Nat, e: Nat, f: Nat) -> Real:
    return kw(ws(w)) - YQ(w, b, a, e, f) - (yT(a, b, e, f, w) if a < 2 and b < 2 and e < 2 and f < 2 else 0)
def YM(w: Nat, y: Nat, a: Nat, b: Nat) -> Real:
    return (YB(w, y, b) if a == 3 else 0 if b == 3 else
        sum(sel(j, y) * (YK(w, j, a, b) + dl(a, 2) * dl(b, 2) * YS(w, j)) for j in range(3)) - YQ(w, y, a, y, b) - y2(w, a, b)
        - (yM(w, y, a, b) if y < 2 and a < 2 and b < 2 else 0))
assert all(psd(10, lambda i, j: YG(w, i, j))
    and psd(9, lambda i, j: YD(w, i // 3, j // 3, i % 3, j % 3) + YD(w, i % 3, j % 3, i // 3, j // 3))
    and all(psd(4, lambda a, b: YM(w, j, a, b)) and psd(3, lambda a, b: YK(w, j, a, b)) and 0 <= YS(w, j) and 0 < kap(w, j) and 0 < smx(w, j)
        and psd(m, lambda p, q: kap(w, j) * dl(p, q) - sel(j, bk(w, p)) * sel(j, bk(w, q)) * gm(w, p, q))
        and psd(m, lambda p, q: smx(w, j) * dl(p, q) - sel(j, bk(w, p)) * sel(j, bk(w, q)) * sm(w, p, q)) for j in range(3))
    and all(psd(2, lambda a, b: YU(w, j, a, b)) for j in range(2)) and 0 <= YH(w)
    and all(p < nH or bk(w, p) == 1 for p in range(m)) for w in range(nW))
assert all(tix(a, b, e, f) == tix(e, f, a, b) and tix(a, b, e, f) == tix(b, a, f, e) for a in range(2) for b in range(2) for e in range(2) for f in range(2))
def trg(w: Nat, a: Nat) -> Real:
    return 2 * sum(dl(bk(w, p), a) * gm(w, p, p) for p in range(m))
def trs(w: Nat, a: Nat) -> Real:
    return 2 * sum(dl(bk(w, p), a) * sm(w, p, p) for p in range(m))
@table(nW, 3, 3)
def y1(w: Nat, a: Nat, b: Nat) -> Real:
    return -(YG(w, 9, 3 * a + b) + YG(w, 3 * a + b, 9) + YB(w, a, b) + sum(kap(w, j) * YK(w, j, a, b) for j in range(3))
        + dl(a, 2) * dl(b, 2) * sum(YU(w, 0, y, y) * trg(w, y) for y in range(2)))
@table(nW, 3)
def yN(w: Nat, a: Nat) -> Real:
    return -(YB(w, a, 3) + dl(a, 2) * (sum(smx(w, j) * YS(w, j) for j in range(3)) + sum(YU(w, 1, y, y) * trs(w, y) for y in range(2))))
# A factorization of the projector on block 0, as the sum over k of hu(k) hv(k)^T
@table(nW, nH, nH)
def hu0(w: Nat, k: Nat, p: Nat) -> Real:
    return sgn(w % 2, p) * hdat(p + 1, k, w // 2) if k <= p else 0
@table(nW, nH, nH)
def hv0(w: Nat, k: Nat, p: Nat) -> Real:
    return sgn(w % 2, p) * hdat(p, k, w // 2) if p <= k else 0
@table(nW, nH + nH, nH)
def hu(w: Nat, k: Nat, p: Nat) -> Real:
    return hu0(w, k, p) if k < nH else dl(k - nH, p) / 10000
@table(nW, nH + nH, nH)
def hv(w: Nat, k: Nat, q: Nat) -> Real:
    return hv0(w, k, q) if k < nH else 10000 * (dl(k - nH, q) * dl(bk(w, q), 0) - sum(hu0(w, l, k - nH) * hv0(w, l, q) for l in range(nH)))
@table(nW)
def hs(w: Nat) -> Real:
    return 2 * sum(hv(w, k, p) * hv(w, k, q) * sm(w, p, q) for k in range(nH + nH) for p in range(nH) for q in range(nH))
def Om(w: Nat, p: Nat, q: Nat) -> Real:
    return hs(w) * sum(hu(w, k, p) * hu(w, k, q) for k in range(nH + nH))
@table(nH, nH)
def cH(p: Nat, q: Nat) -> Real:
    return sum(YH(w) * Om(w, p, q) for w in range(nW))
@table(m, m, nW)
def gT(p: Nat, q: Nat, w: Nat) -> Real:
    return gm(w, p, q)
@table(m, nW)
def bT(p: Nat, w: Nat) -> Nat:
    return bk(w, p)
def cT0(p: Nat, q: Nat, r: Nat, s: Nat) -> Real:
    return sum(yT(bT(p, w), bT(q, w), bT(r, w), bT(s, w), w) * gT(p, q, w) * gT(r, s, w) for w in range(nW))
@table(m, m, m, m)
def cT1(p: Nat, q: Nat, r: Nat, s: Nat) -> Real:
    return cT0(p, q, r, s) if q <= p and r <= p and s <= p else 0
def cT(p: Nat, q: Nat, r: Nat, s: Nat) -> Real:
    return cT1(p, q, r, s) if q <= p and r <= p and s <= p else cT1(q, p, s, r) if r <= q and s <= q else cT1(r, s, p, q) if s <= r else cT1(s, r, q, p)
def c1w(w: Nat, p: Nat, q: Nat) -> Real:
    return (y1(w, bk(w, p), bk(w, q)) * gm(w, p, q) + y2(w, bk(w, p), bk(w, q)) * gm(nW + w, p, q)
        + sum(yM(w, bk(w, r), bk(w, p), bk(w, q)) * gm(w, p, r) * gm(w, r, q) for r in range(m)) + dl(p, q) * (yN(w, bk(w, p)) - yN(w, 2)))
@table(m, m)
def c1(p: Nat, q: Nat) -> Real:
    return sum(c1w(w, p, q) for w in range(nW))
c0 = sum(18 * yN(w, 2) - YG(w, 9, 9) for w in range(nW))

# ---- The D and G conditions of the active orbitals
def zdat(j: Nat, i: Nat, k: Nat) -> Real: ...
def ZA(p: Nat, q: Nat) -> Real: ...
@table(2, m * m + 1, m * m + 1)
def ZZ(j: Nat, i: Nat, l: Nat) -> Real:
    return sum(zdat(j, i, k) * zdat(j, l, k) for k in range(dim(19)))
def Z4(j: Nat, p: Nat, q: Nat, r: Nat, s: Nat) -> Real:
    return ZZ(j, m * p + q, m * r + s)
def ZD(p: Nat, q: Nat, r: Nat, s: Nat) -> Real:
    return cT(p, q, r, s) - Z4(0, q, p, r, s) + Z4(1, q, p, r, s) + 2 * Z4(1, s, p, r, q) + ZA(p, q) * dl(r, s)
assert psd(m, lambda p, q: ZA(p, q)) and psd(m * m, lambda i, j: ZD(i // m, j // m, i % m, j % m) + ZD(i % m, j % m, i // m, j // m))
def z1(p: Nat, q: Nat) -> Real:
    return (17 * ZA(p, q) + 2 * ZZ(0, m * m, m * p + q) + sum(Z4(0, r, p, r, q) + 3 * Z4(1, r, p, r, q) for r in range(m)))
z0 = ZZ(0, m * m, m * m)

# ---- The exact one-body potentials, and short sums close to them
def bq(w: Nat, c: Nat) -> Nat:
    return 2 if c == 0 else bc(w, c)
def cn(k: Nat) -> Real:
    return -(ZN(k % 4) * nuc(k % 4 // 2, k // 4))
@table(nC + 1, nV)
def vc(c: Nat, k: Nat) -> Real:
    return ((y1(k, bq(k, c), 2) + y1(k, 2, bq(k, c))) / 2 if k < nW else
        (y2(k - nW, bq(k - nW, c), 2) + y2(k - nW, 2, bq(k - nW, c))) / 2 if k < nW + nW else cn(k - (nW + nW)))
def ac(c: Nat, k: Nat) -> Real: ...
def dn(c: Nat) -> Real: ...
def dt(c: Nat) -> Real: ...
def kr(c: Nat) -> Real: ...

# ---- The one-body operator on the orbitals, and its residuals
@table(nA)
def AA(k: Nat) -> Real:
    return GA(oA + k)
@table(nB, nF, nA)
def K3(a: Nat, b: Nat, k: Nat) -> Real:
    return ker(GA(a) + GA(b) + AA(k), nBF(a, b) + nFA(a, k) + nFA(b, k))
@table(nC + 1, nB, nF)
def VG(c: Nat, a: Nat, b: Nat) -> Real:
    return p32 * sum(ac(c, k) * K3(a, b, k) for k in range(nA)) if a < lm(c) else 0
def V2(c: Nat, a: Nat, b: Nat) -> Real:
    @table(nA)
    def t(k: Nat) -> Real:
        return (GA(a) + GA(b)) / 2 + AA(k)
    @table(nA)
    def u(k: Nat) -> Real:
        return nBF(a, b) / 2 + nFA(a, k) + nFA(b, k)
    return p32 * sum(ac(c, k) * (2 * sum(ac(c, l) * ker(t(k) + t(l), u(k) + u(l) + nAA(k, l)) for l in range(k))
        + ac(c, k) * ker(t(k) + t(k), u(k) + u(k) + nAA(k, k))) for k in range(nA))
@table(nB, nB, nA)
def L3(a: Nat, b: Nat, k: Nat) -> Real:
    return lap3(a, b, oA + k)
@table(nP, nF)
def RG(i: Nat, k: Nat) -> Real:
    return sum(Cf(i, a) * (th * lap2(a, k) + VG(cl(i), a, k)) for a in range(lm(cl(i))))
def fdat(i: Nat, k: Nat) -> Real: ...
@table(nP, nF)
def Ft(i: Nat, k: Nat) -> Real:
    return sgn(k % 2, i) * fdat(i, k // 2)
@table(nP, nF)
def FG(i: Nat, k: Nat) -> Real:
    return sum(Ft(i, l) * ov(k, l) for l in range(nF))
@table(nP, nB)
def KH(i: Nat, b: Nat) -> Real:
    return sum(Cf(i, a) * lap2(a, b) for a in range(nB))
@table(nP, nB)
def VH(i: Nat, b: Nat) -> Real:
    return sum(Cf(i, a) * VG(cl(i), a, b) for a in range(lm(cl(i))))
def KM(i: Nat, j: Nat) -> Real:
    return sum(Cf(j, b) * KH(i, b) for b in range(nB))
def VM(i: Nat, j: Nat) -> Real:
    return sum(Cf(j, b) * VH(i, b) for b in range(nB))
def ec(c: Nat) -> Real:
    return epsR if c == 0 else dn(c) / dt(c)
def LP(i: Nat, k: Nat) -> Real: ...
def MP(i: Nat, j: Nat) -> Real:
    return sum(LP(i, k) * LP(j, k) for k in range(dim(20)))
def MN(p: Nat, q: Nat) -> Real:
    return sum(cn(k) * gm(nW + nW + k, p, q) for k in range(4 * nN))
def M1(i: Nat, j: Nat) -> Real:
    return (MP(i, j) + c1(i, j) - z1(i, j) + MN(i, j) if i < m and j < m else 0) + (cH(i, j) if i < nH and j < nH else 0)
assert (dn(0) + sum(dt(c + 1) for c in range(nC)) <= epsR and 0 < epsR and 0 < eta and 0 < th1 and 0 < k1
    and th1 + eta <= th and k0 + k1 + epsR + sum(kr(c) for c in range(nC + 1)) <= mu)

# ---- A trilinear upper bound for minus the potential, and the Poincare inequality on boxes
def gn(d: Nat) -> Nat: ...
def gx(d: Nat, i: Nat) -> Real: ...
def lo(a: Real, z: Real, x: Real, y: Real) -> Real:
    u = a * ((y - z) ** 2 - (x - z) ** 2) / 2
    return exp(-a * ((x - z) ** 2 + (y - z) ** 2) / 2) * (1 + u) if abs(u) < 1 else 0
@table(9, dim(21))
def gh(d: Nat, i: Nat) -> Real:
    return gx(d, i + 1) - gx(d, i)
@table(3, nM, nA)
def env(d: Nat, i: Nat, k: Nat) -> Real:
    return (up(AA(k), GZ(oA + k, d), gx(d, i), max(gh(d, i), gh(d, i - 1))) if ac(0, k) < 0 else
        min(lo(AA(k), GZ(oA + k, d), gx(d, i), gx(d, i + 1)), lo(AA(k), GZ(oA + k, d), gx(d, i), gx(d, i - 1))))
@table(gn(0) + 1, gn(1) + 1, nA)
def env2(i: Nat, j: Nat, k: Nat) -> Real:
    return -ac(0, k) * env(0, i, k) * env(1, j, k)
@table(gn(0) + 1, gn(1) + 1, gn(2) + 1)
def WN(i: Nat, j: Nat, l: Nat) -> Real:
    return sum(env2(i, j, k) * env(2, l, k) for k in range(nA)) - k0
assert all(all(0 < gh(d, i) for i in range(gn(d))) and all(gx(d, 0) <= GZ(oA + k, d) and GZ(oA + k, d) <= gx(d, gn(d)) for k in range(nA))
    and sum(abs(ac(0, k)) * (g1(AA(k), GZ(oA + k, d), gx(d, 0)) + g1(AA(k), GZ(oA + k, d), gx(d, gn(d)))) for k in range(nA)) <= k0 for d in range(3))
def b0(x: Nat, d: Nat) -> Nat: ...
def bn(x: Nat, d: Nat) -> Nat: ...
def bkk(x: Nat) -> Real: ...
def bd(x: Nat) -> Real: ...
def own(i: Nat, j: Nat, l: Nat) -> Nat: ...
@table(nX, 3)
def b1(x: Nat, d: Nat) -> Nat:
    return b0(x, d) + bn(x, d)
def blen(x: Nat, d: Nat) -> Real:
    return gx(d, b1(x, d)) - gx(d, b0(x, d))
def bvol(x: Nat) -> Real:
    return blen(x, 0) * blen(x, 1) * blen(x, 2)
def cellI(o: Real, i: Nat, j: Nat, l: Nat) -> Real:
    return gh(0, i) * gh(1, j) * gh(2, l) / 8 * sum(1 / (o - WN(i + a, j + b, l + c)) for a in range(2) for b in range(2) for c in range(2))
@table(nX)
def boxI(x: Nat) -> Real:
    return sum(cellI(eta * bkk(x) ** 2, b0(x, 0) + i, b0(x, 1) + j, b0(x, 2) + l) for i in range(bn(x, 0)) for j in range(bn(x, 1)) for l in range(bn(x, 2)))
assert all(0 < bkk(x) and 0 < bd(x) and 0 < boxI(x) and all(b1(x, d) <= gn(d) and 0 < blen(x, d) and bkk(x) * blen(x, d) < pi for d in range(3))
    and all(WN(b0(x, 0) + i, b0(x, 1) + j, b0(x, 2) + l) < eta * bkk(x) ** 2 for i in range(bn(x, 0) + 1) for j in range(bn(x, 1) + 1) for l in range(bn(x, 2) + 1))
    and all(own(b0(x, 0) + i, b0(x, 1) + j, b0(x, 2) + l) == x for i in range(bn(x, 0)) for j in range(bn(x, 1)) for l in range(bn(x, 2)))
    and eta * bkk(x) ** 2 / bvol(x) - 1 / boxI(x) <= bd(x) for x in range(nX))
assert all((b0(own(i, j, l), 0) <= i and i < b1(own(i, j, l), 0) and b0(own(i, j, l), 1) <= j and j < b1(own(i, j, l), 1) and b0(own(i, j, l), 2) <= l and l < b1(own(i, j, l), 2))
    if own(i, j, l) < nX else all(WN(i + a, j + b, l + c) <= 0 for a in range(2) for b in range(2) for c in range(2))
    for i in range(gn(0)) for j in range(gn(1)) for l in range(gn(2)))

# ---- The short sums minus the exact potentials, as one list of Gaussians in which those at the nuclei cancel
def na(k: Nat) -> Nat: ...
nQ = nW + nW + nA
@table(nQ)
def QA(k: Nat) -> Real:
    return VA(k) if k < nW + nW else GA(oA + (k - (nW + nW)))
@table(nQ, 3)
def QZ(k: Nat, d: Nat) -> Real:
    return VZ(k, d) if k < nW + nW else GZ(oA + (k - (nW + nW)), d)
@table(nC + 1, nQ)
def Qc(c: Nat, k: Nat) -> Real:
    return -vc(c, k) if k < nW + nW else ac(c, k - (nW + nW)) - sum(dl(na(l), k - (nW + nW)) * cn(l) for l in range(4 * nN))
assert all(na(k) < nA and zn(oA + na(k)) == k % 4 and GA(oA + na(k)) == VA(nW + nW + k) for k in range(4 * nN))

# Outside the active orbitals, the difference is bounded pointwise on grids 6, 7, 8
def ev(c: Real, a: Real, z: Real, d: Nat, i: Nat) -> Real:
    return up(a, z, gx(d, i), max(gh(d, i), gh(d, i - 1))) if 0 < c else min(lo(a, z, gx(d, i), gx(d, i + 1)), lo(a, z, gx(d, i), gx(d, i - 1)))
def far(c: Real, a: Real, z: Real, d: Nat) -> Real:
    return abs(c) * (g1(a, z, gx(d, 0)) + g1(a, z, gx(d, gn(d))))
def grp(k: Nat) -> Nat: ...
def gpos(k: Nat) -> Nat: ...
def gcnt(t: Nat) -> Nat: ...
def gmem(t: Nat, u: Nat) -> Nat: ...
nY = dim(23)
@table(3, dim(21), nQ)
def Qe(d: Nat, i: Nat, k: Nat) -> Real:
    return ev(Qc(0, k), QA(k), QZ(k, d), 6 + d, i)
@table(gn(6) + 1, nY)
def Qx(i: Nat, t: Nat) -> Real:
    return Qe(0, i, gmem(t, 0))
@table(gn(7) + 1, gn(8) + 1, nY)
def Qyz(j: Nat, l: Nat, t: Nat) -> Real:
    return sum(Qc(0, gmem(t, u)) * Qe(1, j, gmem(t, u)) * Qe(2, l, gmem(t, u)) for u in range(gcnt(t)))
assert (all(grp(k) < nY and gpos(k) < gcnt(grp(k)) and gmem(grp(k), gpos(k)) == k for k in range(nQ))
    and all(gmem(t, u) < nQ and grp(gmem(t, u)) == t and gpos(gmem(t, u)) == u and (u == 0 or (QA(gmem(t, u)) == QA(gmem(t, 0)) and QZ(gmem(t, u), 0) == QZ(gmem(t, 0), 0)
        and (0 < Qc(0, gmem(t, u)) if 0 < Qc(0, gmem(t, 0)) else not 0 < Qc(0, gmem(t, u))))) for t in range(nY) for u in range(gcnt(t)))
    and all(sum(Qx(i, t) * Qyz(j, l, t) for t in range(nY)) <= dn(0) for j in range(gn(7) + 1) for l in range(gn(8) + 1) for i in range(gn(6) + 1))
    and all(all(gx(6 + d, 0) <= QZ(k, d) and QZ(k, d) <= gx(6 + d, gn(6 + d)) for k in range(nQ)) and sum(far(Qc(0, k), QA(k), QZ(k, d), 6 + d) for k in range(nQ)) <= dn(0) for d in range(3)))

# On each class of active orbitals it is bounded in L2, with a weight that exceeds their density (grids 3, 4, 5)
def wa(j: Nat) -> Real: ...
def wz(j: Nat, d: Nat) -> Real: ...
def wc(c: Nat, j: Nat) -> Real: ...
nJ = dim(24)
@table(3, dim(21), m, 2, nS)
def Oe(d: Nat, i: Nat, p: Nat, s: Nat, a: Nat) -> Real:
    return ev((-1) ** s * Cf(p, a), GA(a), GZ(a, d), 3 + d, i)
@table(gn(3) + 1, gn(4) + 1, m, 2, nS)
def Oxy(i: Nat, j: Nat, p: Nat, s: Nat, a: Nat) -> Real:
    return (-1) ** s * Cf(p, a) * Oe(0, i, p, s, a) * Oe(1, j, p, s, a)
def Ob(i: Nat, j: Nat, l: Nat, p: Nat, s: Nat) -> Real:
    return sum(Oxy(i, j, p, s, a) * Oe(2, l, p, s, a) for a in range(nS))
@table(nC + 1, gn(3) + 1, gn(4) + 1, gn(5) + 1)
def Od(c: Nat, i: Nat, j: Nat, l: Nat) -> Real:
    return sum(max(Ob(i, j, l, p, 0), Ob(i, j, l, p, 1)) ** 2 if cl(p) == c else 0 for p in range(m))
@table(3, dim(21), nJ)
def wl(d: Nat, i: Nat, j: Nat) -> Real:
    return min(g1(wa(j), wz(j, d), gx(3 + d, i)), g1(wa(j), wz(j, d), gx(3 + d, i + 1)))
@table(nC + 1, gn(3), gn(4), gn(5))
def wlow(c: Nat, i: Nat, j: Nat, l: Nat) -> Real:
    return sum(wc(c, t) * (wl(0, i, t) * wl(1, j, t) * wl(2, l, t)) for t in range(nJ))
assert all(0 < nJ and wa(0) == 0 and all(0 <= wa(t) and 0 <= wc(c, t) for t in range(nJ))
    and all(Od(c, i + a, j + b, l + e) <= wlow(c, i, j, l) for i in range(gn(3)) for j in range(gn(4)) for l in range(gn(5)) for a in range(2) for b in range(2) for e in range(2))
    and all(all(gx(3 + d, 0) <= GZ(a, d) and GZ(a, d) <= gx(3 + d, gn(3 + d)) for a in range(nS))
        and sum(sum(far(Cf(p, a), GA(a), GZ(a, d), 3 + d) for a in range(nS)) ** 2 if cl(p) == c else 0 for p in range(m)) <= wc(c, 0) for d in range(3)) for c in range(nC + 1))
def qi(k: Nat, d: Nat) -> Nat: ...
def qr(d: Nat, t: Nat) -> Nat: ...
assert all(qr(d, qi(k, d)) == k or (QA(qr(d, qi(k, d))) == QA(k) and QZ(qr(d, qi(k, d)), d) == QZ(k, d)) for k in range(nQ) for d in range(3))
# Columns: Gaussians with the same x and y factors
nU = dim(26)
def cgrp(k: Nat) -> Nat: ...
def cpos(k: Nat) -> Nat: ...
def ccnt(t: Nat) -> Nat: ...
def cmem(t: Nat, u: Nat) -> Nat: ...
def cix(t: Nat, d: Nat) -> Nat: ...
assert (all(cgrp(k) < nU and cpos(k) < ccnt(cgrp(k)) and cmem(cgrp(k), cpos(k)) == k for k in range(nQ))
    and all(cmem(t, u) < nQ and cgrp(cmem(t, u)) == t and cpos(cmem(t, u)) == u and qi(cmem(t, u), 0) == cix(t, 0) and qi(cmem(t, u), 1) == cix(t, 1) for t in range(nU) for u in range(ccnt(t))))
@table(nJ, 3, dim(22), dim(22))
def VV(j: Nat, d: Nat, t: Nat, u: Nat) -> Real:
    return i3(QA(qr(d, t)), QZ(qr(d, t), d), QA(qr(d, u)), QZ(qr(d, u), d), wa(j), wz(j, d))
def VN(c: Nat, j: Nat) -> Real:
    @table(dim(22), nU)
    def col(z: Nat, t: Nat) -> Real:
        return sum(Qc(c, cmem(t, u)) * VV(j, 2, z, qi(cmem(t, u), 2)) for u in range(ccnt(t)))
    return sum(Qc(c, k) * sum(VV(j, 0, qi(k, 0), cix(t, 0)) * VV(j, 1, qi(k, 1), cix(t, 1)) * col(qi(k, 2), t) for t in range(nU)) for k in range(nQ))
assert all(0 < dt(c) and 0 < kr(c) and (c == 0 or show(sum(0 if wc(c, 4 * u + j) == 0 else wc(c, 4 * u + j) * VN(c, 4 * u + j) for u in range(3) for j in range(4))) <= dn(c)) and nJ == 4 * 3 for c in range(nC + 1))

# ---- An upper bound for the free Green function, and the Birman-Schwinger matrix
def gs(t: Nat) -> Real: ...
def gw(t: Nat) -> Real: ...
def mom(i: Nat) -> Real:
    return 0 if i == 0 else exp(i / 1000 - 10)
assert (0 < epsG and all(0 < gs(t) and 0 < gw(t) for t in range(nG)) and 1 <= (th1 * mom(55000) + k1) * epsG
    and all(0 <= mom(i) and 1 <= (th1 * mom(i) + k1) * (sum((gw(t) * sqrt(pi) / gs(t)) ** 3 * exp(-mom(i + 1) / (4 * gs(t) ** 2)) for t in range(nG)) + epsG) for i in range(55000)))
def E1(s: Real, x: Real) -> Real:
    return sqrt(pi) / (2 * s) * erf(s * x)
def E2(s: Real, x: Real) -> Real:
    return x * E1(s, x) + exp(-(s * x) ** 2) / (2 * s ** 2)
@table(3, nM, nM, nG)
def NN(d: Nat, i: Nat, j: Nat, t: Nat) -> Real:
    return gw(t) * E2(gs(t), gx(d, i) - gx(d, j))
def NG0(d: Nat, i: Nat, k: Nat, t: Nat) -> Real:
    return gw(t) * sqrt(pi / (GA(k) + gs(t) ** 2)) * E1(sqrt(GA(k) * gs(t) ** 2 / (GA(k) + gs(t) ** 2)), gx(d, i) - GZ(k, d))
def used(d: Nat, i: Nat) -> Nat: ...
assert all(used(d, b0(x, d)) == 1 and used(d, b1(x, d)) == 1 for x in range(nX) for d in range(3))
@table(nF, 3, nM, nG)
def NG(k: Nat, d: Nat, i: Nat, t: Nat) -> Real:
    return NG0(d, i, k, t) if used(d, i) == 1 else 0
def XX1(x: Nat, y: Nat, d: Nat, t: Nat) -> Real:
    return NN(d, b1(x, d), b0(y, d), t) - NN(d, b1(x, d), b1(y, d), t) - NN(d, b0(x, d), b0(y, d), t) + NN(d, b0(x, d), b1(y, d), t)
def XG1(x: Nat, k: Nat, d: Nat, t: Nat) -> Real:
    return NG(k, d, b1(x, d), t) - NG(k, d, b0(x, d), t)
def XX(x: Nat, y: Nat) -> Real:
    return sum(XX1(x, y, 0, t) * XX1(x, y, 1, t) * XX1(x, y, 2, t) for t in range(nG)) + (epsG * (nX + nF) * bvol(x) if x == y else 0)
@table(nF, nX)
def XG(k: Nat, x: Nat) -> Real:
    return sum(XG1(x, k, 0, t) * XG1(x, k, 1, t) * XG1(x, k, 2, t) for t in range(nG))
@table(nF, nF)
def GG(k: Nat, l: Nat) -> Real:
    a = GA(k) + GA(l)
    b = GA(k) * GA(l)
    u = nn(k, l)
    return sum((gw(t) * pi / gs(t)) ** 3 * ker(a + b / gs(t) ** 2, u) for t in range(nG)) + (epsG * (nX + nF) * sqrt(pi / GA(k)) ** 3 if k == l else 0)
# The remainder of a function is taken orthogonal to these dual functions
nD = dim(25)
def ddat(i: Nat, k: Nat) -> Real: ...
@table(nP, nD)
def Du(i: Nat, k: Nat) -> Real:
    return (Cf(i, k) if k < nB else 0) if i < m else sgn(k % 2, i) * ddat(i, k // 2)
@table(nP, nB)
def DG(i: Nat, a: Nat) -> Real:
    return sum(Du(i, k) * ov(k, a) for k in range(nD))
assert nB <= nD and nD <= nF and psd(nP, lambda i, j: sum(Cf(j, a) * DG(i, a) for a in range(nB)) - dl(i, j) / 2)
def Mi(j: Nat, i: Nat) -> Real: ...
@table(nP, nD)
def Zf(j: Nat, a: Nat) -> Real:
    return sum(Mi(j, i) * Du(i, a) for i in range(nP))
@table(nP, nF)
def F2(i: Nat, k: Nat) -> Real:
    return Ft(i, k) + ((mu - epsR) * Cf(i, k) if k < nB else 0)
@table(nX + nP, nF)
def AG(x: Nat, k: Nat) -> Real:
    return XG(k, x) if x < nX else sum(F2(x - nX, l) * GG(k, l) for l in range(nF))
@table(nX + nP, nP)
def AZ(x: Nat, j: Nat) -> Real:
    return sum(Zf(j, a) * AG(x, a) for a in range(nD))
@table(nP, nD)
def ZG(j: Nat, a: Nat) -> Real:
    return sum(Zf(j, b) * GG(a, b) for b in range(nD))
def AB(x: Nat, y: Nat) -> Real:
    return (XX(x, y) if x < nX else sum(F2(x - nX, k) * AG(y, k) for k in range(nF))) - sum(AZ(x, j) * AZ(y, j) for j in range(nP))

# ---- The one-body matrix, less the cost of its residuals
@table(nC + 1, nB, nB)
def RRl(c: Nat, a: Nat, b: Nat) -> Real:
    return th ** 2 * laplap(a, b) + th * sum(ac(c, k) * (L3(a, b, k) + L3(b, a, k)) for k in range(nA)) + V2(c, a, b) if a < lm(c) and b <= a else 0
@table(nP, nB)
def RR(i: Nat, b: Nat) -> Real:
    return sum(Cf(i, a) * (RRl(cl(i), a, b) if b <= a else RRl(cl(i), b, a)) for a in range(lm(cl(i))))
def res(i: Nat, j: Nat) -> Real:
    return sum(Cf(j, b) * RR(i, b) for b in range(lm(cl(j)))) + sum(Ft(j, k) * (FG(i, k) - RG(i, k)) - Ft(i, k) * RG(j, k) for k in range(nF))
@table(nP, nP)
def HM(i: Nat, j: Nat) -> Real:
    return (M1(i, j) + th * KM(i, j) + mu * dl(i, j) + dl(cl(j), 0) * (2 - dl(cl(i), 0)) * VM(i, j)
        - (ec(cl(i)) * dl(i, j) + res(i, j) / kr(cl(i)) if cl(i) == cl(j) else 0))
def DD(x: Nat, y: Nat) -> Real:
    return (1 / bd(x) if x == y else 0) if x < nX else 0 if y < nX else HM(x - nX, y - nX)

# ---- The bound
def rn(a: Nat, b: Nat) -> Real:
    return ZN(a) * ZN(b) / sqrt(sum((RN(a, d) - RN(b, d)) ** 2 for d in range(3)))
assert (th + 4 * sum(ZN(n) * ne1(n // 2) for n in range(4)) <= 1 / 2 and
    -158.6252 <= show(c0 - z0 - 2 * sum(cH(p, p) for p in range(nH)) - 2 * sum(MP(i, i) for i in range(m)) - 18 * mu
    - 18 * sum(ZN(n) * ne0(n // 2) for n in range(4)) + (rn(0, 1) + rn(0, 2) + rn(0, 3) + rn(1, 2) + rn(1, 3) + rn(2, 3))))
assert psd(nP, lambda i, j: dl(i, j) - sum(Zf(i, a) * ZG(j, a) for a in range(nD)))
assert psd(nX + nP, lambda x, y: DD(x, y) - (2 * AB(x, y) if y < x else AB(x, y) if y == x else 0))
```

The certificate's arrays, by value or by size: dn = [0.03172712577404602, 0.00014340078578362186, 0.00024283224762405538, 0.0035026686826502207]; dt = [5.2272285950403715e-06, 0.022226029631046355, 0.05009564014930315, 0.07767310299105545]; kr = [0.02, 0.006, 0.012, 0.006]; ac: 4 × 220; gn = [168, 224, 140, 60, 76, 52, 158, 222, 150]; gx: 9 × 226; b0: 3510 × 3; bn: 3510 × 3; bkk: 3510; bd: 3510; own: 168 × 224 × 140; used: 3 × 225; gs: 23; gw: 23; Mi: 163 × 163; par: 10; rawA: 1300; ddat: 163 × 255; rawC: 163 × 170; cl: 163; fdat: 163 × 540; sgn: 2 × 163; zdat: 2 × 901 × 292; ZA: 30 × 30; LP: 30 × 59; dim: 27; ka: 16; kw: 16; kt: 16; nuc: 2 × 36; nua: 2 × 36; ne0 = [0.002341463711771737, 0.002341463664647414]; ne1 = [4.2459343469041865e-07, 9.401557219460422e-06]; ws: 7022; wi: 7022 × 3; ln: 15 × 3; lz: 15 × 3 × 64; l0: 15 × 3; lh: 15 × 3; fi: 14188 × 3; rep: 3 × 456; wdat: 120 × 3511; hdat: 10 × 9 × 3511; wty: 7022; tix = [[[[0, 1], [1, 2]], [[1, 3], [4, 5]]], [[[1, 4], [3, 5]], [[2, 5], [5, 6]]]]; rawZ: 1300 × 3; zn: 1300; na: 144; qi: 14264 × 3; qr: 3 × 532; grp: 14264; gpos: 14264; gcnt: 476; gmem: 476 × 228; wa = [0.0, 0.05, 0.3, 2.5, 14.0, 90.0, 0.8, 0.3, 2.5, 14.0, 90.0, 0.8]; wz: 12 × 3; wc: 4 × 12; cix: 2436 × 2; cgrp: 14264; ccnt: 2436; cmem: 2436 × 12; cpos: 14264.

The calls to `show` printed:

```text
[0.0001432475348116183403178320 +/- 3.17e-29]
[0.0002425796395095233907713854 +/- 3.86e-29]
[0.003499159777119448108427501 +/- 3.61e-29]
[-158.6237510185744798208320 +/- 2.69e-23]
```

## Proof

Comments that start with `-->` or `/->` are Lean's own output: what is new in the first goal and its hypotheses before the next tactic, apart from very long entries. In them, … is a subterm that hasn't changed since that goal or hypothesis was last shown.

```lean
-- Left out here: 25 repetitive declarations (f_orb, f_ker, f_nuc, …, f_big).
open MeasureTheory Finset Numerics Real
noncomputable section
lemma dl_eq (i j : ℕ) : dl i j = if i = j then 1 else 0 := by simp [dl]
lemma dl_comm (i j : ℕ) : dl i j = dl j i := by simp [dl, eq_comm]
lemma sum_dl {n i : ℕ} (h : i < n) (f : ℕ → ℝ) : ∑ j ∈ range n, dl i j * f j = f i := by simp [dl, h]
lemma sum_dl' {n i : ℕ} (h : i < n) (f : ℕ → ℝ) : ∑ j ∈ range n, f j * dl i j = f i := by simp [dl, h]
lemma scongr {M : Type*} [AddCommMonoid M] {n : ℕ} {f g : ℕ → M} (h : ∀ i < n, f i = g i) :
    ∑ i ∈ range n, f i = ∑ i ∈ range n, g i := sum_congr rfl fun i hi => h i (mem_range.1 hi)
lemma sle {n : ℕ} {f g : ℕ → ℝ} (h : ∀ i < n, f i ≤ g i) :
    ∑ i ∈ range n, f i ≤ ∑ i ∈ range n, g i := sum_le_sum fun i hi => h i (mem_range.1 hi)
lemma snn {n : ℕ} {g : ℕ → ℝ} (h : ∀ i < n, 0 ≤ g i) : 0 ≤ ∑ i ∈ range n, g i := sum_nonneg fun i hi => h i (mem_range.1 hi)
lemma sum_tri (n : ℕ) (f : ℕ → ℕ → ℝ) :
    ∑ i ∈ range n, ∑ j ∈ range n, f i j = ∑ i ∈ range n, (∑ j ∈ range i, (f i j + f j i) + f i i) := by
  induction n with
  | zero => simp
  | succ n ih => rw [sum_range_succ, sum_range_succ (fun i => _ + _), ← ih]; simp only [sum_range_succ, sum_add_distrib]; ring
lemma sum_sym (n : ℕ) (c : ℕ → ℝ) (f : ℕ → ℕ → ℝ) (h : ∀ i j, f i j = f j i) :
    ∑ i ∈ range n, c i * ∑ j ∈ range n, c j * f i j = ∑ i ∈ range n, c i * (2 * ∑ j ∈ range i, c j * f i j + c i * f i i) := by
  simp only [mul_sum, mul_add]; rw [sum_tri]; refine scongr fun i _ => ?_
  --> i : ℕ;  x✝ : i < n
  --> ⊢ ∑ j ∈ range i, (c i * (c j * f i j) + c j * (c i * f j i)) + c i * (c i * f i i) = ∑ i_1 ∈ range i, c i * (2 * (c i_1 * f i i_1)) + c i * (c i * f i i)
  congr 1; refine scongr fun j _ => ?_; rw [h j i]; /-> j : ℕ;  x✝ : j < i  ⊢ c i * (c j * f i j) + c j * (c i * f i j) = c i * (2 * (c j * f i j)) -/ ring
lemma sum_pair (n k : ℕ) (f : ℕ → ℝ) : ∑ i ∈ range (n * k), f i = ∑ p ∈ range k, ∑ q ∈ range n, f (n * p + q) := by
  induction k with
  | zero => simp
  | succ k ih => rw [Nat.mul_succ, sum_range_add, ih, sum_range_succ]
lemma pdiv {n p q : ℕ} (h : q < n) : (n * p + q) / n = p := by rw [Nat.mul_add_div (by omega), Nat.div_eq_of_lt h]; rfl
lemma pmod {n p q : ℕ} (h : q < n) : (n * p + q) % n = q := by rw [Nat.mul_add_mod, Nat.mod_eq_of_lt h]
lemma sum_cut {M : Type*} [AddCommMonoid M] {n k : ℕ} (h : k ≤ n) {f : ℕ → M} (hf : ∀ i < n, k ≤ i → f i = 0) :
    ∑ i ∈ range n, f i = ∑ i ∈ range k, f i :=
  (sum_subset (range_mono h) fun i a b => hf i (by simpa using a) (by simpa using b)).symm
lemma psd_mat {n : ℕ} {X : ℕ → ℕ → ℝ} (h : psd n X) (s : ∀ i j, X i j = X j i) : (Matrix.of fun i j : Fin n => X i j).PosSemidef := by
  refine .of_dotProduct_mulVec_nonneg (by ext i j; simp [s]) fun x => ?_
  --> x : Fin n → ℝ  ⊢ 0 ≤ star x ⬝ᵥ (Matrix.of fun i j => X ↑i ↑j).mulVec x
  simpa [sum_range, dotProduct, Matrix.mulVec, mul_sum, mul_assoc] using h (fun i => if h : i < n then x ⟨i, h⟩ else 0)
lemma psd_dot {n : ℕ} {X Y : ℕ → ℕ → ℝ} (hY : psd n Y) (h : psd n X) (s : ∀ i j, X i j = X j i) :
    0 ≤ ∑ i ∈ range n, ∑ j ∈ range n, Y i j * X i j := by
  have h2 : psd n fun i j => Y i j + Y j i := fun x => by
    simp only [mul_add, add_mul, sum_add_distrib]
    refine add_nonneg (hY x) ((hY x).trans_eq ?_)
    --> ⊢ ∑ i ∈ range n, ∑ j ∈ range n, x i * Y i j * x j = ∑ x_1 ∈ range n, ∑ x_2 ∈ range n, x x_1 * Y x_2 x_1 * x x_2
    rw [sum_comm]; /-> ⊢ ∑ y ∈ range n, ∑ x_1 ∈ range n, x x_1 * Y x_1 y * x y = … -/ exact scongr fun _ _ => scongr fun _ _ => by ring
  have : 0 ≤ ∑ i ∈ range n, ∑ j ∈ range n, (Y i j + Y j i) * X i j := by
    simpa [sum_range, dotProduct, Matrix.mulVec] using ((psd_mat h2 fun _ _ => add_comm _ _).hadamard (psd_mat h s)).dotProduct_mulVec_nonneg 1
  simp only [add_mul, sum_add_distrib] at this
  --> this : 0 ≤ ∑ x ∈ range n, ∑ x_1 ∈ range n, Y x x_1 * X x x_1 + ∑ x ∈ range n, ∑ x_1 ∈ range n, Y x_1 x * X x x_1
  have e : ∑ i ∈ range n, ∑ j ∈ range n, Y j i * X i j = ∑ i ∈ range n, ∑ j ∈ range n, Y i j * X i j := by
    rw [sum_comm]; /-> ⊢ ∑ y ∈ range n, ∑ x ∈ range n, Y y x * X x y = ∑ i ∈ range n, ∑ j ∈ range n, Y i j * X i j -/ exact scongr fun _ _ => scongr fun _ _ => by rw [s]
  linarith

section Bil
variable {E E' : Type*} [AddCommGroup E] [Module ℝ E] [AddCommGroup E'] [Module ℝ E']
def lin (n : ℕ) (c : ℕ → ℝ) (v : ℕ → E) : E := ∑ i ∈ range n, c i • v i
lemma lin_l (B : E →ₗ[ℝ] E →ₗ[ℝ] ℝ) (n c v w) : B (lin n c v) w = ∑ i ∈ range n, c i * B (v i) w := by simp [lin]
lemma lin_r (B : E →ₗ[ℝ] E →ₗ[ℝ] ℝ) (n c v w) : B w (lin n c v) = ∑ i ∈ range n, c i * B w (v i) := by simp [lin]
lemma lin_map (A : E →ₗ[ℝ] E') (n c v) : A (lin n c v) = lin n c fun i => A (v i) := by simp [lin]
lemma lin_lin (B : E →ₗ[ℝ] E →ₗ[ℝ] ℝ) (n k c d v w) : B (lin n c v) (lin k d w) = ∑ i ∈ range n, ∑ j ∈ range k, c i * B (v i) (w j) * d j := by
  rw [lin_l]; simp only [lin_r, mul_sum]; /-> ⊢ ∑ x ∈ range n, ∑ i ∈ range k, c x * (d i * (B (v x)) (w i)) = … -/ exact scongr fun _ _ => scongr fun _ _ => by ring
lemma lin_comp (n k c) (d : ℕ → ℕ → ℝ) (v : ℕ → E) : lin n c (fun i => lin k (d i) v) = lin k (fun j => ∑ i ∈ range n, c i * d i j) v := by
  simp only [lin, smul_sum, sum_smul, mul_smul]; /-> ⊢ ∑ i ∈ range n, ∑ x ∈ range k, c i • d i x • v x = ∑ x ∈ range k, ∑ x_1 ∈ range n, c x_1 • d x_1 x • v x -/ exact sum_comm
structure PS (B : E →ₗ[ℝ] E →ₗ[ℝ] ℝ) : Prop where
  s : ∀ u v, B u v = B v u
  p : ∀ u, 0 ≤ B u u
variable {B : E →ₗ[ℝ] E →ₗ[ℝ] ℝ}
lemma PS.gram (h : PS B) (n) (v : ℕ → E) : psd n fun i j => B (v i) (v j) := fun x => by rw [← lin_lin]; /-> ⊢ 0 ≤ (B (lin n x v)) (lin n x v) -/ exact h.p _
lemma PS.dot (h : PS B) {n Y} (hY : psd n Y) (v : ℕ → E) : 0 ≤ ∑ i ∈ range n, ∑ j ∈ range n, Y i j * B (v i) (v j) :=
  psd_dot hY (h.gram n v) fun _ _ => h.s _ _
lemma PS.quad (h : PS B) (u v : E) (t : ℝ) : 2 * t * B u v ≤ t ^ 2 * B u u + B v v := by
  have := h.p (t • u - v)
  --> this : 0 ≤ (B (t • u - v)) (t • u - v)
  simp only [map_sub, map_smul, LinearMap.sub_apply, LinearMap.smul_apply, smul_eq_mul, h.s v u] at this; /-> this : 0 ≤ t * (t * (B u) u - (B u) v) - (t * (B u) v - (B v) v) -/ linarith
lemma disc {a b c : ℝ} (h : ∀ t, 2 * t * b ≤ t ^ 2 * a + c) : b ^ 2 ≤ a * c := …  -- left out, as it's much like another proof
lemma PS.young (h : PS B) (u v : E) {t : ℝ} (ht : 0 < t) : 0 ≤ B u u / t + 2 * B u v + t * B v v := by
  have := h.quad v u (-t); rw [h.s v u] at this
  --> this : 2 * -t * (B u) v ≤ (-t) ^ 2 * (B v) v + (B u) u
  field_simp; /-> ⊢ 0 * t ≤ (B u) u + t * 2 * (B u) v + t ^ 2 * (B v) v -/ linarith
lemma PS.two (h : PS B) (u v : E) : B (u + v) (u + v) ≤ 2 * B u u + 2 * B v v := by
  have := h.quad u v 1
  --> this : 2 * 1 * (B u) v ≤ 1 ^ 2 * (B u) u + (B v) v
  simp only [map_add, LinearMap.add_apply, h.s v u]; /-> ⊢ (B u) u + (B u) v + ((B u) v + (B v) v) ≤ 2 * (B u) u + 2 * (B v) v -/ linarith
/-- A bound on a Gram matrix gives Bessel's inequality. -/
lemma PS.bessel (h : PS B) {n : ℕ} {k : ℝ} (hk : 0 < k) {v : ℕ → E} (hv : psd n fun i j => k * dl i j - B (v i) (v j)) (f : E) :
    ∑ i ∈ range n, B (v i) f * B (v i) f ≤ k * B f f := by
  have a := hv fun i => B (v i) f
  --> a : 0 ≤ ∑ i ∈ range n, ∑ j ∈ range n, (B (v i)) f * (fun i j => k * dl i j - (B (v i)) (v j)) i j * (B (v j)) f
  have b := h.quad f (lin n (fun i => B (v i) f) v) k
  --> b : 2 * k * (B f) (lin n (fun i => (B (v i)) f) v) ≤ k ^ 2 * (B f) f + (B (lin n (fun i => (B (v i)) f) v)) (lin n (fun i => (B (v i)) f) v)
  rw [lin_lin, h.s f, lin_l] at b
  --> b : 2 * k * ∑ i ∈ range n, (B (v i)) f * (B (v i)) f ≤ k ^ 2 * (B f) f + ∑ i ∈ range n, ∑ j ∈ range n, (B (v i)) f * (B (v i)) (v j) * (B (v j)) f
  simp only [mul_sub, sub_mul, sum_sub_distrib] at a
  --> a : 0 ≤ ∑ x ∈ range n, ∑ x_1 ∈ range n, (B (v x)) f * (k * dl x x_1) * (B (v x_1)) f - ∑ x ∈ range n, ∑ x_1 ∈ range n, (B (v x)) f * (B (v x)) (v x_1) * (B (v x_1)) f
  rw [scongr (g := fun i => k * (B (v i) f * B (v i) f)) fun i hi => by simp [dl, hi]; ring, ← mul_sum] at a
  --> a : 0 ≤ k * ∑ i ∈ range n, (B (v i)) f * (B (v i)) f - …
  exact le_of_mul_le_mul_left (by linarith) hk
end Bil
lemma psd_congr {n X Y} (h : psd n X) (e : ∀ i < n, ∀ j < n, X i j = Y i j) : psd n Y := fun x =>
  (h x).trans_eq (scongr fun i hi => scongr fun j hj => by rw [e i hi j hj])

abbrev S := SchwartzMap Space ℝ
def ml0 (f g : S) : S := SchwartzMap.bilinLeftCLM (ContinuousLinearMap.mul ℝ ℝ) g.hasTemperateGrowth f
@[simp] lemma ml0_apply (f g : S) (x) : ml0 f g x = f x * g x := rfl
def ml : S →ₗ[ℝ] S →ₗ[ℝ] S := LinearMap.mk₂ ℝ ml0 (by intros; ext; simp; ring) (by intros; ext; simp; ring) (by intros; ext; simp; ring) (by intros; ext; simp; /-> c✝ : ℝ;  m✝ n✝ : S;  x✝ : Space  ⊢ m✝ x✝ * (c✝ * n✝ x✝) = c✝ * (m✝ x✝ * n✝ x✝) -/ ring)
@[simp] lemma ml_apply (f g : S) (x) : ml f g x = f x * g x := rfl
lemma ml_comm (f g : S) : ml f g = ml g f := by ext; /-> x✝ : Space  ⊢ ((ml f) g) x✝ = ((ml g) f) x✝ -/ simp [mul_comm]
lemma ml_lin (n c v f) : ml (lin n c v) f = lin n c fun i => ml (v i) f := by simp [lin]
lemma int2 (f g : S) : Integrable fun x => f x * g x := (ml f g).integrable
def ip : S →ₗ[ℝ] S →ₗ[ℝ] ℝ := ml.compr₂ (SchwartzMap.integralCLM ℝ volume).toLinearMap
lemma ip_def (f g : S) : ip f g = ∫ x, f x * g x := by simp [ip]
lemma ipP : PS ip := ⟨by simp [ip_def, mul_comm], fun f => by rw [ip_def]; /-> ⊢ 0 ≤ ∫ (x : Space), f x * f x -/ exact integral_nonneg fun _ => mul_self_nonneg _⟩
lemma ip_ml (v f g : S) : ip (ml v f) g = ip f (ml v g) := by simp only [ip_def, ml_apply]; congr 1; ext; /-> x✝ : Space  ⊢ v x✝ * f x✝ * g x✝ = f x✝ * (v x✝ * g x✝) -/ ring
def ek (k : Fin 3) : Space := EuclideanSpace.single k 1
def dd (k : Fin 3) : S →ₗ[ℝ] S := (LineDeriv.lineDerivOpCLM ℝ S (ek k)).toLinearMap
lemma dd_apply (k f x) : dd k f x = fderiv ℝ f x (ek k) := rfl
lemma dd_line (k) (f : S) (x t) : HasDerivAt (fun t : ℝ => f (x + t • ek k)) (dd k f (x + t • ek k)) t := by
  have := (f.differentiableAt (x := x + t • ek k)).hasFDerivAt.comp_hasDerivAt t (((hasDerivAt_id t).smul_const (ek k)).const_add x)
  rw [one_smul] at this; exact this
def kin : S →ₗ[ℝ] S →ₗ[ℝ] ℝ := ∑ k, ip.compl₁₂ (dd k) (dd k)
lemma kin_def (f g) : kin f g = ∑ k, ip (dd k f) (dd k g) := by simp [kin]
lemma kinP : PS kin := ⟨fun f g => by simp only [kin_def, ipP.s], fun f => by rw [kin_def]; /-> ⊢ 0 ≤ ∑ k, (ip ((dd k) f)) ((dd k) f) -/ exact sum_nonneg fun _ _ => ipP.p _⟩
def lap : S →ₗ[ℝ] S := -∑ k, dd k ∘ₗ dd k
lemma kin_lap (f g) : kin f g = ip (lap f) g := by
  have this (k f) : ip f (dd k g) = -ip (dd k f) g := by
    rw [ip_def, ip_def]; /-> ⊢ ∫ (x : Space), f x * ((dd k) g) x = -∫ (x : Space), ((dd k) f) x * g x -/ exact SchwartzMap.integral_mul_lineDerivOp_right_eq_neg_left f g (ek k)
  simp [kin_def, lap, this]
attribute [irreducible] ip ml kin
lemma int_sep {K : Type*} [RCLike K] (f : Fin 3 → ℝ → K) : ∫ x : Space, ∏ d, f d (x d) = ∏ d, ∫ t, f d t := by
  rw [← integral_fintype_prod_volume_eq_prod]
  --> ⊢ ∫ (x : Space), ∏ d, f d (x.ofLp d) = ∫ (x : Fin 3 → ℝ), ∏ i, f i (x i)
  exact (EuclideanSpace.volume_preserving_symm_measurableEquiv_toLp (Fin 3)).integral_comp' (fun x => ∏ d, f d (x d))
lemma integrable_sep {f : Fin 3 → ℝ → ℝ} (h : ∀ d, Integrable (f d)) : Integrable fun x : Space => ∏ d, f d (x d) :=
  (PiLp.volume_preserving_ofLp (Fin 3)).integrable_comp_of_integrable (Integrable.fintype_prod h)

def gau0 (a : ℝ) (ha : 0 < a) : S where
  toFun := exp ∘ fun x => -a * ‖x‖ ^ 2
  smooth' := contDiff_exp.comp (contDiff_const.mul (contDiff_norm_sq ℝ))
  decay' k n := by
    --> ⊢ ∃ C, ∀ (x : Space), ‖x‖ ^ k * ‖iteratedFDeriv ℝ n (rexp ∘ fun x => -a * ‖x‖ ^ 2) x‖ ≤ C
    have hq : (fun x : Space => -a * ‖x‖ ^ 2).HasTemperateGrowth := by fun_prop
    obtain ⟨j, C, hC, h⟩ := hq.norm_iteratedFDeriv_le_uniform n
    --> j : ℕ;  C : ℝ;  hC : 0 ≤ C
    --> h : ∀ N ≤ n, ∀ (x : Space), ‖iteratedFDeriv ℝ N (fun x => -a * ‖x‖ ^ 2) x‖ ≤ C * (1 + ‖x‖) ^ j
    refine ⟨n.factorial * (C + 1) ^ n * exp ((k + j * n : ℕ) ^ 2 / (4 * a)), fun x => ?_⟩
    --> x : Space  ⊢ … ≤ ↑n.factorial * (C + 1) ^ n * rexp (↑(k + j * n) ^ 2 / (4 * a))
    have h1 : 1 + ‖x‖ ≤ exp ‖x‖ := by linarith [add_one_le_exp ‖x‖]
    have h2 := norm_iteratedFDeriv_comp_le (n := n) contDiff_exp hq.1 (mod_cast le_top) x (C := exp (-a * ‖x‖ ^ 2)) (D := (C + 1) * exp ‖x‖ ^ j)
      (fun i _ => by simp [norm_iteratedFDeriv_eq_norm_iteratedDeriv, iteratedDeriv_eq_iterate, iter_deriv_exp])
      (fun i h0 hi => (h i hi x).trans (le_trans (by gcongr; linarith) (le_self_pow₀ (one_le_mul_of_one_le_of_one_le (by linarith) (one_le_pow₀ (by simp))) (by omega))))
    --> h2 : ‖iteratedFDeriv ℝ n (rexp ∘ fun x => -a * ‖x‖ ^ 2) x‖ ≤ ↑n.factorial * rexp (-a * ‖x‖ ^ 2) * ((C + 1) * rexp ‖x‖ ^ j) ^ n
    calc _ ≤ exp ‖x‖ ^ k * _ := mul_le_mul (by gcongr; linarith) h2 (by positivity) (by positivity)
      _ = n.factorial * (C + 1) ^ n * exp ((k + j * n : ℕ) * ‖x‖ + -a * ‖x‖ ^ 2) := by rw [exp_add, exp_nat_mul, mul_pow]; /-> ⊢ rexp ‖x‖ ^ k * (↑n.factorial * rexp (-a * ‖x‖ ^ 2) * ((C + 1) ^ n * (rexp ‖x‖ ^ j) ^ n)) = ↑n.factorial * (C + 1) ^ n * (rexp ‖x‖ ^ (k + j * n) * rexp (-a * ‖x‖ ^ 2)) -/ ring
      _ ≤ _ := by gcongr; rw [le_div_iff₀ (by positivity)]; /-> ⊢ (↑(k + j * n) * ‖x‖ + -a * ‖x‖ ^ 2) * (4 * a) ≤ ↑(k + j * n) ^ 2 -/ nlinarith [sq_nonneg ((k + j * n : ℕ) - 2 * a * ‖x‖)]
def pt (z : ℕ → ℝ) : Space := WithLp.toLp 2 fun d => z d
def gau (a : ℝ) (z : ℕ → ℝ) : S := if h : 0 < a then SchwartzMap.compSubConstCLM ℝ (pt z) (gau0 a h) else 0
lemma gau_norm {a} (h : 0 < a) (z x) : gau a z x = exp (-a * ‖x - pt z‖ ^ 2) := by rw [gau, dif_pos h]; /-> ⊢ ((SchwartzMap.compSubConstCLM ℝ (pt z)) (gau0 a h)) x = rexp (-a * ‖x - pt z‖ ^ 2) -/ rfl
lemma gau_apply {a} (h : 0 < a) (z x) : gau a z x = ∏ d : Fin 3, g1 a (z d) (x d) := by
  rw [gau_norm h, EuclideanSpace.norm_sq_eq, mul_sum, exp_sum]; /-> ⊢ ∏ x_1, rexp (-a * ‖(x - pt z).ofLp x_1‖ ^ 2) = ∏ d, g1 a (z ↑d) (x.ofLp d) -/ simp [g1, pt]
attribute [irreducible] gau
lemma GA_pos (k) : 0 < GA k := by unfold GA; /-> ⊢ 0 < if 0 < rawA k then rawA k else 1 -/ split_ifs <;> simp [*]
def G (k : ℕ) : S := gau (GA k) (GZ k)
lemma G_apply (k x) : G k x = ∏ d : Fin 3, g1 (GA k) (GZ k d) (x d) := gau_apply (GA_pos k) _ _
def VGa (k : ℕ) : S := gau (VA k) (VZ k)
def va (c : ℕ) : S := lin nA (ac c) fun k => G (oA + k)
def vx (c : ℕ) : S := lin nV (vc c) VGa
def φ (i : ℕ) : S := lin nB (Cf i) G
lemma g1_pos (a z x) : 0 < g1 a z x := exp_pos _
@[fun_prop] lemma g1_cont (a z) : Continuous (g1 a z) := by unfold g1; fun_prop
lemma g1_int {a} (h : 0 < a) (z) : Integrable (g1 a z) := (integrable_exp_neg_mul_sq h).comp_sub_right z
lemma g1_val (a z) : ∫ x, g1 a z x = √(π / a) := by rw [← integral_gaussian, ← integral_sub_right_eq_self (fun x => exp _) z]; rfl
def p3 (x y z : ℝ) : Space := !₂[x, y, z]
@[fun_prop] lemma p3_cont {X : Type*} [TopologicalSpace X] {f g h : X → ℝ} (a : Continuous f) (b : Continuous g) (c : Continuous h) :
    Continuous fun t => p3 (f t) (g t) (h t) := by unfold p3; fun_prop
lemma d0 (f : S) (x y z) : HasDerivAt (fun x => f (p3 x y z)) (dd 0 f (p3 x y z)) x := by
  have e (t : ℝ) : p3 0 y z + t • ek 0 = p3 t y z := by ext i; /-> i : Fin 3  ⊢ (p3 0 y z + t • ek 0).ofLp i = (p3 t y z).ofLp i -/ fin_cases i <;> simp [p3, ek]
  simpa only [e] using dd_line 0 f (p3 0 y z) x
lemma d1 (f : S) (x y z) : HasDerivAt (fun y => f (p3 x y z)) (dd 1 f (p3 x y z)) y := by
  have e (t : ℝ) : p3 x 0 z + t • ek 1 = p3 x t z := by ext i; /-> i : Fin 3  ⊢ (p3 x 0 z + t • ek 1).ofLp i = (p3 x t z).ofLp i -/ fin_cases i <;> simp [p3, ek]
  simpa only [e] using dd_line 1 f (p3 x 0 z) y
lemma d2 (f : S) (x y z) : HasDerivAt (fun z => f (p3 x y z)) (dd 2 f (p3 x y z)) z := by
  have e (t : ℝ) : p3 x y 0 + t • ek 2 = p3 x y t := by ext i; /-> i : Fin 3  ⊢ (p3 x y 0 + t • ek 2).ofLp i = (p3 x y t).ofLp i -/ fin_cases i <;> simp [p3, ek]
  simpa only [e] using dd_line 2 f (p3 x y 0) z
def e3 : Space ≃ᵐ ℝ × ℝ × ℝ := (MeasurableEquiv.toLp 2 (Fin 3 → ℝ)).symm.trans
  ((MeasurableEquiv.piFinSuccAbove (fun _ => ℝ) 0).trans ((MeasurableEquiv.refl ℝ).prodCongr MeasurableEquiv.finTwoArrow))
lemma e3_mp : MeasurePreserving e3 := (((MeasurePreserving.id volume).prod (volume_preserving_finTwoArrow ℝ)).comp
  (volume_preserving_piFinSuccAbove (fun _ => ℝ) 0)).comp (EuclideanSpace.volume_preserving_symm_measurableEquiv_toLp (Fin 3))
lemma e3_symm (p) : e3.symm p = p3 p.1 p.2.1 p.2.2 := e3.injective (by rw [e3.apply_symm_apply]; /-> ⊢ p = e3 (p3 p.1 p.2.1 p.2.2) -/ rfl)
lemma ip3 (f g : S) : ip f g = ∫ p : ℝ × ℝ × ℝ, f (p3 p.1 p.2.1 p.2.2) * g (p3 p.1 p.2.1 p.2.2) := by
  rw [ip_def, ← e3_mp.symm.integral_comp']; /-> ⊢ ∫ (x : ℝ × ℝ × ℝ), f (e3.symm x) * g (e3.symm x) ∂volume = … -/ simp only [e3_symm]
lemma int3 (f g : S) : Integrable fun p : ℝ × ℝ × ℝ => f (p3 p.1 p.2.1 p.2.2) * g (p3 p.1 p.2.1 p.2.2) := by
  simpa only [Function.comp_def, e3_symm] using e3_mp.symm.integrable_comp_of_integrable (int2 f g)
lemma find_cell (g : ℕ → ℝ) {n : ℕ} {x : ℝ} (a : g 0 < x) (b : x ≤ g n) : ∃ i < n, g i < x ∧ x ≤ g (i + 1) := by
  induction n with
  | zero => linarith
  | succ n ih =>
    rcases le_or_gt x (g n) with h | h
    · obtain ⟨i, a, b⟩ := ih h; exact ⟨i, by omega, b⟩
    · exact ⟨n, by omega, h, b⟩
lemma g1_out {a z l r x : ℝ} (ha : 0 < a) (hz : l ≤ z ∧ z ≤ r) (hx : ¬(l < x ∧ x ≤ r)) : g1 a z x ≤ g1 a z l + g1 a z r := by
  have (y) (h : (y - z) ^ 2 ≤ (x - z) ^ 2) : g1 a z x ≤ g1 a z y := exp_le_exp.2 (by nlinarith)
  rcases le_or_gt x l with h | h
  --> h : x ≤ l
  · linarith [this l (by nlinarith [hz.1]), g1_pos a z r]
  --> h : l < x
  · have h : r < x := by grind
    linarith [this r (by nlinarith [hz.2]), g1_pos a z l]
def itp (l r u v x : ℝ) : ℝ := (1 - (x - l) / (r - l)) * u + (x - l) / (r - l) * v
lemma itp_par {l r x : ℝ} (h : l < x ∧ x ≤ r) : ∃ t : ℝ, 0 ≤ t ∧ 0 ≤ 1 - t ∧ x = l + t * (r - l) ∧ ∀ u v, itp l r u v x = (1 - t) * u + t * v := by
  have : 0 < r - l := by grind
  exact ⟨_, div_nonneg (by grind) this.le, sub_nonneg.2 ((div_le_one this).2 (by grind)), (by field_simp; ring : x = l + (x - l) / (r - l) * _), fun _ _ => rfl⟩
lemma g1_up {a l r t h : ℝ} (z) (ha : 0 < a) (t0 : 0 ≤ t) (t1 : 0 ≤ 1 - t) (hl : l ≤ r) {h'} (hh : r - l ≤ h) (hh' : r - l ≤ h') :
    g1 a z (l + t * (r - l)) ≤ (1 - t) * up a z l h + t * up a z r h' := by
  have h0 := sub_nonneg.2 hl
  --> h0 : 0 ≤ r - l
  refine le_trans ?_ (show (1 - t) * up a z l (r - l) + t * up a z r (r - l) ≤ _ by unfold up; /-> ⊢ (1 - t) * rexp (-a * (l - z) ^ 2 + a * (r - l) ^ 2 / 4) + t * rexp (-a * (r - z) ^ 2 + a * (r - l) ^ 2 / 4) ≤ (1 - t) * rexp (-a * (l - z) ^ 2 + a * h ^ 2 / 4) + t * rexp (-a * (r - z) ^ 2 + a * h' ^ 2 / 4) -/ gcongr)
  --> ⊢ g1 a z (l + t * (r - l)) ≤ (1 - t) * up a z l (r - l) + t * up a z r (r - l)
  refine le_trans (exp_le_exp.2 ?_) (convexOn_exp.2 trivial trivial t1 t0 (by ring))
  --> ⊢ -a * (l + t * (r - l) - z) ^ 2 ≤ (1 - t) • (-a * (l - z) ^ 2 + a * (r - l) ^ 2 / 4) + t • (-a * (r - z) ^ 2 + a * (r - l) ^ 2 / 4)
  simp only [smul_eq_mul]; /-> ⊢ -a * (l + t * (r - l) - z) ^ 2 ≤ (1 - t) * … + t * … -/ nlinarith [mul_nonneg ha.le (sq_nonneg ((r - l) * (t - 1 / 2)))]
lemma lo_nn (a z x y) : 0 ≤ lo a z x y := by
  simp only [lo]; split_ifs with h
  --> h : |a * ((y - z) ^ 2 - (x - z) ^ 2) / 2| < 1
  --> ⊢ 0 ≤ rexp (-a * ((x - z) ^ 2 + (y - z) ^ 2) / 2) * (1 + a * ((y - z) ^ 2 - (x - z) ^ 2) / 2)
  exacts [mul_nonneg (exp_pos _).le (by linarith [(abs_lt.1 h).1]), le_rfl]
lemma g1_lo {a t : ℝ} (z l r) (ha : 0 < a) (t0 : 0 ≤ t) (t1 : 0 ≤ 1 - t) : (1 - t) * lo a z l r + t * lo a z r l ≤ g1 a z (l + t * (r - l)) := by
  simp only [lo]
  --> ⊢ (((1 - t) * if |a * ((r - z) ^ 2 - (l - z) ^ 2) / 2| < 1 then rexp (-a * ((l - z) ^ 2 + (r - z) ^ 2) / 2) * (1 + a * ((r - z) ^ 2 - (l - z) ^ 2) / 2) else 0) + t * if |a * ((l - z) ^ 2 - (r - z) ^ 2) / 2| < 1 then rexp (-a * ((r - z) ^ 2 + (l - z) ^ 2) / 2) * (1 + a * ((l - z) ^ 2 - (r - z) ^ 2) / 2) else 0) ≤ g1 a z (l + t * (r - l))
  rw [show a * ((l - z) ^ 2 - (r - z) ^ 2) / 2 = -(a * ((r - z) ^ 2 - (l - z) ^ 2) / 2) by ring, abs_neg, add_comm ((r - z) ^ 2)]
  --> ⊢ (… + t * if |a * ((r - z) ^ 2 - (l - z) ^ 2) / 2| < 1 then rexp (-a * ((l - z) ^ 2 + (r - z) ^ 2) / 2) * (1 + -(a * ((r - z) ^ 2 - (l - z) ^ 2) / 2)) else 0) ≤ g1 a z (l + t * (r - l))
  split_ifs
  --> h✝ : |a * ((r - z) ^ 2 - (l - z) ^ 2) / 2| < 1
  --> ⊢ (1 - t) * (… * …) + t * (… * …) ≤ g1 a z (l + t * (r - l))
  · calc _ = exp (-a * ((l - z) ^ 2 + (r - z) ^ 2) / 2) * ((1 - 2 * t) * (a * ((r - z) ^ 2 - (l - z) ^ 2) / 2) + 1) := by ring
      _ ≤ _ := mul_le_mul_of_nonneg_left (add_one_le_exp _) (exp_pos _).le
      _ ≤ _ := by rw [← exp_add]; apply exp_le_exp.2; /-> ⊢ -a * ((l - z) ^ 2 + (r - z) ^ 2) / 2 + (1 - 2 * t) * … ≤ -a * (l + t * (r - l) - z) ^ 2 -/ linarith [show 0 ≤ a * t * (1 - t) * (r - l) ^ 2 by positivity]
  --> h✝ : ¬|a * ((r - z) ^ 2 - (l - z) ^ 2) / 2| < 1  ⊢ (1 - t) * 0 + t * 0 ≤ g1 a z (l + t * (r - l))
  · simpa using (g1_pos _ _ _).le
def ON : Prop := ∀ i < m, ∀ j < m, ip (φ i) (φ j) = dl i j
def Qf (f : S) : S := f - lin m (fun p => ip (φ p) f) φ
/-- The part of a potential that involves the complement of the active orbitals. -/
def loc (v : ℕ → S) (f : S) : ℝ := ip (ml (v 0) (Qf f)) (Qf f) + 2 * ∑ p ∈ range m, ip (φ p) f * ip (ml (v (cl p)) (φ p)) (Qf f)
def qf (n : ℕ) (M : ℕ → ℕ → ℝ) (f : S) : ℝ := ∑ i ∈ range n, ∑ j ∈ range n, M i j * (ip (φ i) f * ip (φ j) f)

/-! ## Gaussian integrals -/
def HI {X : Type*} [MeasureSpace X] (f : X → ℝ) (v : ℝ) : Prop := Integrable f ∧ ∫ x, f x = v
section HI
variable {X : Type*} [MeasureSpace X] {f g : X → ℝ} {u v : ℝ}
lemma HI.add (a : HI f u) (b : HI g v) : HI (fun x => f x + g x) (u + v) := ⟨a.1.add b.1, by rw [integral_add a.1 b.1, a.2, b.2]⟩
lemma HI.mul (a : HI f u) (c : ℝ) : HI (fun x => c * f x) (c * u) := ⟨a.1.const_mul c, by rw [integral_const_mul, a.2]⟩
lemma HI.eq (a : HI f u) (h : ∀ x, f x = g x) (e : u = v) : HI g v := funext h ▸ e ▸ a
lemma HI.sum {ι : Type*} (s : Finset ι) {f : ι → X → ℝ} {v : ι → ℝ} (h : ∀ i, HI (f i) (v i)) : HI (fun x => ∑ i ∈ s, f i x) (∑ i ∈ s, v i) := …  -- left out, as it's much like another proof
lemma HI.le (a : HI f u) (b : HI g v) (h : ∀ x, f x ≤ g x) : u ≤ v := a.2 ▸ b.2 ▸ integral_mono a.1 b.1 h
lemma HI.nn (a : HI f u) (h : ∀ x, 0 ≤ f x) : 0 ≤ u := a.2 ▸ integral_nonneg h
end HI
lemma HI.sep {f : Fin 3 → ℝ → ℝ} {v : Fin 3 → ℝ} (h : ∀ d, HI (f d) (v d)) : HI (fun x : Space => ∏ d, f d (x d)) (∏ d, v d) :=
  ⟨integrable_sep fun d => (h d).1, by simp only [int_sep, (h _).2]⟩
lemma mo_int {T : ℝ} (h : 0 < T) (n : ℕ) : Integrable fun x : ℝ => x ^ n * exp (-T * x ^ 2) := by
  simpa using integrable_rpow_mul_exp_neg_mul_sq h (s := n) (by linarith [n.cast_nonneg (α := ℝ)])
lemma mo_step {T v : ℝ} (h : 0 < T) (n : ℕ) (a : HI (fun x : ℝ => x ^ (n - 1) * exp (-T * x ^ 2)) v) :
    HI (fun x : ℝ => x ^ (n + 1) * exp (-T * x ^ 2)) (n * (1 / (2 * T)) * v) := by
  have b := (a.mul n).add (HI.mul ⟨mo_int h (n + 1), rfl⟩ (-2 * T))
  --> b : HI (fun x => ↑n * (x ^ (n - 1) * rexp (-T * x ^ 2)) + -2 * T * (x ^ (n + 1) * rexp (-T * x ^ 2))) (↑n * v + -2 * T * ∫ (x : ℝ), x ^ (n + 1) * rexp (-T * x ^ 2))
  have := integral_eq_zero_of_hasDerivAt_of_integrable (fun x => ((hasDerivAt_pow n x).fun_mul ((hasDerivAt_pow 2 x).const_mul (-T)).exp).congr_deriv (by simp; ring)) b.1 (mo_int h n)
  --> this : ∫ (x : ℝ), ↑n * (x ^ (n - 1) * rexp (-T * x ^ 2)) + -2 * T * (x ^ (n + 1) * rexp (-T * x ^ 2)) = 0
  rw [b.2] at this
  --> this : ↑n * v + -2 * T * ∫ (x : ℝ), x ^ (n + 1) * rexp (-T * x ^ 2) = 0
  refine ⟨mo_int h _, ?_⟩
  --> ⊢ ∫ (x : ℝ), (fun x => x ^ (n + 1) * rexp (-T * x ^ 2)) x = ↑n * (1 / (2 * T)) * v
  generalize ∫ x : ℝ, x ^ (n + 1) * exp (-T * x ^ 2) = w at *
  --> w : ℝ;  b : HI … (↑n * v + -2 * T * w);  this : ↑n * v + -2 * T * w = 0  ⊢ w = ↑n * (1 / (2 * T)) * v
  field_simp; /-> ⊢ w * 2 * T = ↑n * v -/ linarith
def pm (α β γ δ p q v : ℝ) := α * γ + β * γ * (p ^ 2 + v) + α * δ * (q ^ 2 + v) + β * δ * (p ^ 2 * q ^ 2 + v * (p ^ 2 + q ^ 2 + 4 * p * q) + 3 * v ^ 2)
lemma mo4 {a b c : ℝ} (h : 0 < a + b + c) (x y z α β γ δ : ℝ) :
    HI (fun t => (α + β * (t - x) ^ 2) * (γ + δ * (t - y) ^ 2) * (g1 a x t * g1 b y t * g1 c z t))
    (i3 a x b y c z * pm α β γ δ ((b * (y - x) + c * (z - x)) / (a + b + c)) ((b * (y - x) + c * (z - x)) / (a + b + c) + x - y) (1 / (2 * (a + b + c)))) := by
  set p := (b * (y - x) + c * (z - x)) / (a + b + c) with hp
  --> ⊢ HI … (i3 a x b y c z * pm α β γ δ p (p + x - y) (1 / (2 * (a + b + c))))
  unfold i3
  --> ⊢ HI … (√(π / (a + b + c)) * rexp (-(a * b * (x - y) ^ 2 + a * c * (x - z) ^ 2 + b * c * (y - z) ^ 2) / (a + b + c)) * …)
  set K := exp (-(a * b * (x - y) ^ 2 + a * c * (x - z) ^ 2 + b * c * (y - z) ^ 2) / (a + b + c)) with hK
  --> ⊢ HI … (√(π / (a + b + c)) * K * …)
  have e (t) : g1 a x t * g1 b y t * g1 c z t = K * exp (-(a + b + c) * (t - (p + x)) ^ 2) := by
    simp only [g1, hK, hp, ← exp_add]; congr 1; field_simp; /-> ⊢ (-(a * (t - x) ^ 2) + -(b * (t - y) ^ 2) + -(c * (t - z) ^ 2)) * (a + b + c) = -(a * (b * (x - y) ^ 2 + c * (x - z) ^ 2) + b * c * (y - z) ^ 2) + -(t * (a + b + c) - (b * (y - x) + c * (z - x) + x * (a + b + c))) ^ 2 -/ ring
  simp only [e]; clear e hp hK; clear_value p K
  --> ⊢ HI (fun t => … * (K * rexp (-(a + b + c) * (t - (p + x)) ^ 2))) …
  generalize a + b + c = T at *
  --> T : ℝ;  h : 0 < T
  --> ⊢ HI (fun t => … * (K * rexp (-T * (t - (p + x)) ^ 2))) (√(π / T) * K * pm α β γ δ p (p + x - y) (1 / (2 * T)))
  have m0 : HI (fun x : ℝ => x ^ 0 * exp (-T * x ^ 2)) √(π / T) := ⟨mo_int h 0, by simpa using integral_gaussian T⟩
  have m1 := mo_step h 0 m0; have m2 := mo_step h 1 m0; have m3 := mo_step h 2 m1; have m4 := mo_step h 3 m2
  --> m1 : HI (fun x => x ^ (0 + 1) * rexp (-T * x ^ 2)) (↑0 * (1 / (2 * T)) * √(π / T))
  --> m2 : HI (fun x => x ^ (1 + 1) * rexp (-T * x ^ 2)) (↑1 * (1 / (2 * T)) * √(π / T))
  --> m3 : HI (fun x => x ^ (2 + 1) * rexp (-T * x ^ 2)) (↑2 * (1 / (2 * T)) * (↑0 * (1 / (2 * T)) * √(π / T)))
  --> m4 : HI (fun x => x ^ (3 + 1) * rexp (-T * x ^ 2)) (↑3 * (1 / (2 * T)) * (↑1 * (1 / (2 * T)) * √(π / T)))
  obtain ⟨q, rfl⟩ : ∃ q, y = p + x - q := ⟨p + x - y, by ring⟩
  --> ⊢ HI (fun t => (α + β * (t - x) ^ 2) * (γ + δ * (t - (p + x - q)) ^ 2) * (K * rexp (-T * (t - (p + x)) ^ 2))) (√(π / T) * K * pm α β γ δ p (p + x - (p + x - q)) (1 / (2 * T)))
  have s := (((((m0.mul ((α + β * p ^ 2) * (γ + δ * q ^ 2))).add (m1.mul (2 * β * p * (γ + δ * q ^ 2) + 2 * δ * q * (α + β * p ^ 2)))).add
    (m2.mul (β * γ + α * δ + β * δ * (p ^ 2 + q ^ 2 + 4 * p * q)))).add (m3.mul (2 * β * δ * (p + q)))).add (m4.mul (β * δ))).mul K
  refine HI.eq ⟨s.1.comp_sub_right (p + x), (s.2.symm.trans (integral_sub_right_eq_self _ (p + x)).symm).symm⟩ (fun t => by ring) (by unfold pm; push_cast; ring)
lemma mo0 {a b c : ℝ} (h : 0 < a + b + c) (x y z) : HI (fun t => g1 a x t * g1 b y t * g1 c z t) (i3 a x b y c z) := by
  simpa [pm] using mo4 h x y z 1 0 1 0
@[simp] lemma g1_zero (z x) : g1 0 z x = 1 := by simp [g1]
lemma gau2 {a b} (ha : 0 < a) (hb : 0 < b) (x y) : ip (gau a x) (gau b y) = ∏ d : Fin 3, i3 a (x d) b (y d) 0 0 := by
  rw [ip_def, ← (HI.sep fun d => mo0 (by positivity) _ _ _).2]; /-> ⊢ ∫ (x_1 : Space), (gau a x) x_1 * (gau b y) x_1 = ∫ (x_1 : Space), (fun x_2 => ∏ d, g1 a (x ↑d) (x_2.ofLp d) * g1 b (y ↑d) (x_2.ofLp d) * g1 0 0 (x_2.ofLp d)) x_1 -/ simp [gau_apply, ha, hb, prod_mul_distrib]
lemma gau3 {a b c} (ha : 0 < a) (hb : 0 < b) (hc : 0 < c) (x y z) : ip (ml (gau c z) (gau a x)) (gau b y) = ∏ d : Fin 3, i3 a (x d) b (y d) c (z d) := by
  rw [ip_ml, ml_comm, ip_def, ← (HI.sep fun d => mo0 (by positivity) _ _ _).2]; /-> ⊢ ∫ (x_1 : Space), (gau a x) x_1 * ((ml (gau b y)) (gau c z)) x_1 = ∫ (x_1 : Space), (fun x_2 => ∏ d, g1 a (x ↑d) (x_2.ofLp d) * g1 b (y ↑d) (x_2.ofLp d) * g1 c (z ↑d) (x_2.ofLp d)) x_1 -/ simp [gau_apply, ha, hb, hc, prod_mul_distrib, mul_assoc]
lemma ker_eq {T : ℝ} (h : 0 < T) (u : Fin 3 → ℝ) : ∏ d, √(π / T) * exp (u d / T) = p32 * ker T (u 0 + u 1 + u 2) := by
  rw [prod_mul_distrib, ← exp_sum, ← sum_div, Fin.sum_univ_three, Fin.prod_univ_three, mul_self_sqrt (by positivity), sqrt_div pi_pos.le, ker, p32]; /-> ⊢ π / T * (√π / √T) * rexp ((u 0 + u 1 + u 2) / T) = π * √π * (rexp ((u 0 + u 1 + u 2) / T) / (T * √T)) -/ ring
lemma ov_i3 (i j) : ov i j = ∏ d : Fin 3, i3 (GA i) (GZ i d) (GA j) (GZ j d) 0 0 := by
  unfold i3; rw [add_zero, ker_eq (add_pos (GA_pos i) (GA_pos j)), ov, nn]; congr 2; simp; /-> ⊢ -(GA i * GA j * ((GZ i 0 - GZ j 0) ^ 2 + (GZ i 1 - GZ j 1) ^ 2 + (GZ i 2 - GZ j 2) ^ 2)) = -(GA i * GA j * (GZ i 0 - GZ j 0) ^ 2) + -(GA i * GA j * (GZ i 1 - GZ j 1) ^ 2) + -(GA i * GA j * (GZ i 2 - GZ j 2) ^ 2) -/ ring
lemma ov3_i3 (i j k) : ov3 i j k = ∏ d : Fin 3, i3 (GA i) (GZ i d) (GA j) (GZ j d) (GA k) (GZ k d) := by
  unfold i3; rw [ker_eq (add_pos (add_pos (GA_pos i) (GA_pos j)) (GA_pos k)), ov3]; congr 2; simp [nn]; ring
lemma ov_eq (i j) : ov i j = ip (G i) (G j) := by rw [ov_i3, G, G, gau2] <;> apply GA_pos
lemma ov3_eq (i j k) : ov3 i j k = ip (ml (G k) (G i)) (G j) := by rw [ov3_i3, G, G, G, gau3] <;> apply GA_pos
lemma ov4_eq (i j k l) : ip (ml (G k) (G i)) (ml (G l) (G j)) = p32 * ker (GA i + GA j + GA k + GA l) (nn i j + nn i k + nn j k + nn i l + nn j l + nn k l) := by
  have h : 0 < GA i + GA j + GA k + GA l := by linarith [GA_pos i, GA_pos j, GA_pos k, GA_pos l]
  let n (i j d) := -(GA i * GA j * (GZ i d - GZ j d) ^ 2)
  have e (d t) : g1 (GA k) (GZ k d) t * g1 (GA i) (GZ i d) t * (g1 (GA l) (GZ l d) t * g1 (GA j) (GZ j d) t) =
      g1 (GA i + GA j + GA k + GA l) ((GA i * GZ i d + GA j * GZ j d + GA k * GZ k d + GA l * GZ l d) / (GA i + GA j + GA k + GA l)) t *
      exp ((n i j d + n i k d + n j k d + n i l d + n j l d + n k l d) / (GA i + GA j + GA k + GA l)) := by
    simp only [g1, n, ← exp_add]; congr 1; field_simp; ring
  simp only [ip_def, ml_apply, G_apply, ← prod_mul_distrib, e]
  --> ⊢ ∫ (x : Space), ∏ x_1, g1 (GA i + GA j + GA k + GA l) ((GA i * GZ i ↑x_1 + GA j * GZ j ↑x_1 + GA k * GZ k ↑x_1 + GA l * GZ l ↑x_1) / (GA i + GA j + GA k + GA l)) (x.ofLp x_1) * rexp ((n i j ↑x_1 + n i k ↑x_1 + n j k ↑x_1 + n i l ↑x_1 + n j l ↑x_1 + n k l ↑x_1) / (GA i + GA j + GA k + GA l)) = …
  simp only [prod_mul_distrib, integral_mul_const]
  --> ⊢ (∫ (a : Space), ∏ x, g1 (GA i + GA j + GA k + GA l) ((GA i * GZ i ↑x + GA j * GZ j ↑x + GA k * GZ k ↑x + GA l * GZ l ↑x) / (GA i + GA j + GA k + GA l)) (a.ofLp x)) * ∏ x, rexp ((n i j ↑x + n i k ↑x + n j k ↑x + n i l ↑x + n j l ↑x + n k l ↑x) / (GA i + GA j + GA k + GA l)) = …
  rw [int_sep fun d => g1 _ _]; simp only [g1_val]
  --> ⊢ (∏ x, √(π / (GA i + GA j + GA k + GA l))) * … = …
  rw [← prod_mul_distrib, ker_eq h]; congr 2; simp [nn, n]; ring
lemma G_line (i) (k : Fin 3) (x : Space) (t : ℝ) : G i (x + t • ek k) = G i x * exp (-GA i * (t * (t + 2 * (x k - GZ i k)))) := by
  simp only [G_apply, Fin.prod_univ_three, g1, ← exp_add]; congr 1
  --> ⊢ -GA i * ((x + t • ek k).ofLp 0 - GZ i ↑0) ^ 2 + -GA i * ((x + t • ek k).ofLp 1 - GZ i ↑1) ^ 2 + -GA i * ((x + t • ek k).ofLp 2 - GZ i ↑2) ^ 2 = -GA i * (x.ofLp 0 - GZ i ↑0) ^ 2 + -GA i * (x.ofLp 1 - GZ i ↑1) ^ 2 + -GA i * (x.ofLp 2 - GZ i ↑2) ^ 2 + -GA i * …
  fin_cases k <;> simp [ek] <;> ring
lemma G_der (i) (k : Fin 3) (x : Space) : HasDerivAt (fun t : ℝ => G i (x + t • ek k)) (-2 * GA i * (x k - GZ i k) * G i x) 0 := by
  simp only [G_line]
  --> ⊢ HasDerivAt (fun t => (G i) x * rexp (-GA i * (t * (t + 2 * (x.ofLp k - GZ i ↑k))))) … 0
  exact ((((hasDerivAt_id' (0:ℝ)).fun_mul ((hasDerivAt_id' 0).add_const _)).const_mul _).exp.const_mul _).congr_deriv (by simp; /-> ⊢ (G i) x * (GA i * (2 * (x.ofLp k - GZ i ↑k))) = 2 * GA i * (x.ofLp k - GZ i ↑k) * (G i) x -/ ring)
lemma dd_G (i k x) : dd k (G i) x = -2 * GA i * (x k - GZ i k) * G i x := by simpa using (dd_line k (G i) x 0).unique (G_der i k x)
lemma lap_G (i x) : lap (G i) x = ∑ k : Fin 3, (2 * GA i - 4 * GA i ^ 2 * (x k - GZ i k) ^ 2) * G i x := by
  have this (k) : dd k (dd k (G i)) x = -((2 * GA i - 4 * GA i ^ 2 * (x k - GZ i k) ^ 2) * G i x) := by
    have a := dd_line k (dd k (G i)) x 0
    --> a : HasDerivAt (fun t => ((dd k) (G i)) (x + t • ek k)) (((dd k) ((dd k) (G i))) (x + 0 • ek k)) 0
    simp only [dd_G, zero_smul, add_zero, show ∀ t : ℝ, (x + t • ek k) k = x k + t by simp [ek]] at a
    --> a : HasDerivAt (fun t => -2 * GA i * (x.ofLp k + t - GZ i ↑k) * (G i) (x + t • ek k)) (((dd k) ((dd k) (G i))) x) 0
    rw [a.unique (((((hasDerivAt_id' (0:ℝ)).const_add _).sub_const _).const_mul _).fun_mul (G_der i k x))]; simp; /-> ⊢ -(2 * GA i * (G i) x) + 2 * GA i * (x.ofLp k - GZ i ↑k) * (2 * GA i * (x.ofLp k - GZ i ↑k) * (G i) x) = … -/ ring
  simp [lap, this]
lemma lap_aux (i j) {c : ℝ} (hc : 0 ≤ c) (z : ℕ → ℝ) : ∫ x : Space, lap (G i) x * ((∏ d : Fin 3, g1 c (z d) (x d)) * G j x) =
    (∏ d : Fin 3, i3 (GA i) (GZ i d) (GA j) (GZ j d) c (z d)) * (6 * GA i - 4 * GA i ^ 2 * (3 / (2 * (GA i + GA j + c)) + ∑ d ∈ range 3, ((GA j * (GZ j d - GZ i d) + c * (z d - GZ i d)) / (GA i + GA j + c)) ^ 2)) := by
  have h : 0 < GA i + GA j + c := by linarith [GA_pos i, GA_pos j]
  refine ((HI.sum univ fun k : Fin 3 => HI.sep fun d => mo4 h (GZ i d) (GZ j d) (z d) (if k = d then 2 * GA i else 1) (if k = d then -4 * GA i ^ 2 else 0) 1 0).eq (fun x => ?_) ?_).2
  --> x : Space
  --> ⊢ ∑ i_1, ∏ d, ((if i_1 = d then 2 * GA i else 1) + (if i_1 = d then -4 * GA i ^ 2 else 0) * (x.ofLp d - GZ i ↑d) ^ 2) * (1 + 0 * (x.ofLp d - GZ j ↑d) ^ 2) * (g1 (GA i) (GZ i ↑d) (x.ofLp d) * g1 (GA j) (GZ j ↑d) (x.ofLp d) * g1 c (z ↑d) (x.ofLp d)) = …
  · simp only [lap_G, G_apply, Fin.sum_univ_three, Fin.prod_univ_three]; simp; ring
  --> ⊢ ∑ i_1, ∏ d, … * pm (if i_1 = d then 2 * GA i else 1) (if i_1 = d then -4 * GA i ^ 2 else 0) 1 0 ((GA j * (GZ j ↑d - GZ i ↑d) + c * (z ↑d - GZ i ↑d)) / (GA i + GA j + c)) ((GA j * (GZ j ↑d - GZ i ↑d) + c * (z ↑d - GZ i ↑d)) / (GA i + GA j + c) + GZ i ↑d - GZ j ↑d) (1 / (2 * (GA i + GA j + c))) = (∏ d, i3 (GA i) (GZ i ↑d) (GA j) (GZ j ↑d) c (z ↑d)) * …
  · generalize GA i + GA j + c = T
    --> T : ℝ
    --> ⊢ ∑ i_1, ∏ d, … * pm (if i_1 = d then 2 * GA i else 1) … 1 0 (… / T) (… / T + GZ i ↑d - GZ j ↑d) (1 / (2 * T)) = … * (6 * GA i - 4 * GA i ^ 2 * (3 / (2 * T) + ∑ d ∈ range 3, (… / T) ^ 2))
    simp only [sum_range, Fin.sum_univ_three, Fin.prod_univ_three]; simp [pm]; ring
lemma lap3_eq (i j k) : lap3 i j k = ip (lap (G i)) (ml (G k) (G j)) := by
  simp only [ip_def, ml_apply, G_apply k, lap_aux i j (GA_pos k).le, lap3, ov3_i3]
lemma lap2_eq (i j) : lap2 i j = ip (lap (G i)) (G j) := by
  have := lap_aux i j le_rfl fun _ => 0
  --> this : ∫ (x : Space), (lap (G i)) x * ((∏ d, g1 0 0 (x.ofLp d)) * (G j) x) = (∏ d, i3 (GA i) (GZ i ↑d) (GA j) (GZ j ↑d) 0 0) * (6 * GA i - 4 * GA i ^ 2 * (3 / (2 * (GA i + GA j + 0)) + ∑ d ∈ range 3, ((GA j * (GZ j d - GZ i d) + 0 * (0 - GZ i d)) / (GA i + GA j + 0)) ^ 2))
  have h := add_pos (GA_pos i) (GA_pos j)
  --> h : 0 < GA i + GA j
  simp only [g1_zero, prod_const_one, one_mul, ← ov_i3, add_zero, sum_range_succ, sum_range_zero] at this
  --> this : ∫ (x : Space), (lap (G i)) x * (G j) x = ov i j * (6 * GA i - 4 * GA i ^ 2 * (3 / (2 * (GA i + GA j)) + (0 + ((GA j * (GZ j 0 - GZ i 0) + 0 * (0 - GZ i 0)) / (GA i + GA j)) ^ 2 + ((GA j * (GZ j 1 - GZ i 1) + 0 * (0 - GZ i 1)) / (GA i + GA j)) ^ 2 + ((GA j * (GZ j 2 - GZ i 2) + 0 * (0 - GZ i 2)) / (GA i + GA j)) ^ 2)))
  rw [ip_def, this, lap2, nn]; field_simp; /-> ⊢ ov i j * GA i * GA j * ((GA i + GA j) * 6 + -(GA i * GA j * 4 * ((GZ i 0 - GZ j 0) ^ 2 + (GZ i 1 - GZ j 1) ^ 2 + (GZ i 2 - GZ j 2) ^ 2))) * 2 = ov i j * GA i * ((GA i + GA j) ^ 2 * 6 * 2 - GA i * 4 * ((GA i + GA j) * 3 + 2 * ((GA i + GA j) ^ 2 * 0 + (GA j * (GZ j 0 - GZ i 0) + 0 * (0 - GZ i 0)) ^ 2 + (GA j * (GZ j 1 - GZ i 1) + 0 * (0 - GZ i 1)) ^ 2 + (GA j * (GZ j 2 - GZ i 2) + 0 * (0 - GZ i 2)) ^ 2))) -/ ring
lemma laplap_eq (i j) : laplap i j = ip (lap (G i)) (lap (G j)) := by
  have h' := add_pos (GA_pos i) (GA_pos j)
  --> h' : 0 < GA i + GA j
  have h : 0 < GA i + GA j + 0 := by linarith
  rw [ip_def]
  --> ⊢ laplap i j = ∫ (x : Space), (lap (G i)) x * (lap (G j)) x
  refine ((HI.sum univ fun k : Fin 3 => HI.sum univ fun l : Fin 3 => HI.sep fun d => mo4 h (GZ i d) (GZ j d) 0 (if k = d then 2 * GA i else 1) (if k = d then -4 * GA i ^ 2 else 0)
    (if l = d then 2 * GA j else 1) (if l = d then -4 * GA j ^ 2 else 0)).eq (fun x => ?_) ?_).2.symm
  --> x : Space
  --> ⊢ ∑ i_1, ∑ i_2, ∏ d, ((if i_1 = d then 2 * GA i else 1) + (if i_1 = d then -4 * GA i ^ 2 else 0) * (x.ofLp d - GZ i ↑d) ^ 2) * ((if i_2 = d then 2 * GA j else 1) + (if i_2 = d then -4 * GA j ^ 2 else 0) * (x.ofLp d - GZ j ↑d) ^ 2) * (g1 (GA i) (GZ i ↑d) (x.ofLp d) * g1 (GA j) (GZ j ↑d) (x.ofLp d) * g1 0 0 (x.ofLp d)) = (lap (G i)) x * (lap (G j)) x
  · simp only [lap_G, G_apply, Fin.sum_univ_three, Fin.prod_univ_three]; simp; ring
  --> ⊢ ∑ i_1, ∑ i_2, ∏ d, i3 (GA i) (GZ i ↑d) (GA j) (GZ j ↑d) 0 0 * pm (if i_1 = d then 2 * GA i else 1) (if i_1 = d then -4 * GA i ^ 2 else 0) (if i_2 = d then 2 * GA j else 1) (if i_2 = d then -4 * GA j ^ 2 else 0) ((GA j * (GZ j ↑d - GZ i ↑d) + 0 * (0 - GZ i ↑d)) / (GA i + GA j + 0)) ((GA j * (GZ j ↑d - GZ i ↑d) + 0 * (0 - GZ i ↑d)) / (GA i + GA j + 0) + GZ i ↑d - GZ j ↑d) (1 / (2 * (GA i + GA j + 0))) = laplap i j
  · simp only [prod_mul_distrib, ← ov_i3, ← mul_sum, laplap, mul_assoc (ov i j)]; congr 1
    have e (x y : ℝ) (P Q : Prop) [Decidable P] [Decidable Q] : pm (if P then 2 * GA i else 1) (if P then -4 * GA i ^ 2 else 0) (if Q then 2 * GA j else 1) (if Q then -4 * GA j ^ 2 else 0)
        ((GA j * (y - x) + 0 * (0 - x)) / (GA i + GA j + 0)) ((GA j * (y - x) + 0 * (0 - x)) / (GA i + GA j + 0) + x - y) (1 / (2 * (GA i + GA j + 0))) =
        let w := GA i * GA j / (GA i + GA j); if P ∧ Q then w ^ 2 * (12 - 48 * w * (x - y) ^ 2 + 16 * (w * (x - y) ^ 2) ^ 2) else if P ∨ Q then w * (2 - 4 * w * (x - y) ^ 2) else 1 := by
      by_cases a : P <;> by_cases b : Q <;> simp [a, b, pm] <;> field_simp <;> ring
    simp only [e]; generalize GA i + GA j = T
    --> T : ℝ
    --> ⊢ (∑ x, ∑ x_1, ∏ x_2, if x = x_2 ∧ x_1 = x_2 then (GA i * GA j / T) ^ 2 * (12 - 48 * (GA i * GA j / T) * (GZ i ↑x_2 - GZ j ↑x_2) ^ 2 + 16 * (GA i * GA j / T * (GZ i ↑x_2 - GZ j ↑x_2) ^ 2) ^ 2) else if x = x_2 ∨ x_1 = x_2 then GA i * GA j / T * (2 - 4 * (GA i * GA j / T) * (GZ i ↑x_2 - GZ j ↑x_2) ^ 2) else 1) = (GA i * GA j / T) ^ 2 * (60 + 80 * (nn i j / T) + 16 * (nn i j / T) ^ 2)
    simp only [Fin.sum_univ_three, Fin.prod_univ_three]; simp [nn]; ring

/-! ## The orbitals -/
def ur (j : ℕ) : S := lin nB (rawC j) G
def un (j : ℕ) : S := lin nB (Un j) G
lemma un_eq (j) : un j = ur j - lin j (fun k => Lc k j / Lc k k) un := by
  unfold un ur; rw [lin_comp]; simp only [lin, ← sum_sub_distrib, ← sub_smul]
  --> ⊢ ∑ i ∈ range nB, Un j i • G i = ∑ x ∈ range nB, (rawC j x - ∑ i ∈ range j, Lc i j / Lc i i * Un i x) • G x
  exact scongr fun a _ => by rw [Un]
lemma Lc_eq (j i) : ip (un j) (ur i) = Lc j i := by
  induction j using Nat.strong_induction_on with | _ j ih =>
  --> ih : ∀ m < j, (ip (un m)) (ur i) = Lc m i
  rw [un_eq, Lc, map_sub, LinearMap.sub_apply, ur, lin_l, lin_l]; congr 1
  --> ⊢ ∑ i_1 ∈ range nB, rawC j i_1 * (ip (G i_1)) (ur i) = ∑ a ∈ range nB, rawC j a * rawH i a
  · simp only [ur, lin_r, rawH, ov_eq]
  --> ⊢ ∑ i_1 ∈ range j, Lc i_1 j / Lc i_1 i_1 * (ip (un i_1)) (ur i) = ∑ k ∈ range j, Lc k j / Lc k k * Lc k i
  · exact scongr fun k hk => by rw [ih k hk]
lemma un_orth (H : ∀ j < nP, 0 < Lc j j) (j) : j < nP → ∀ i ≤ j, ip (un i) (un j) = Lc i i * dl i j := by
  induction j using Nat.strong_induction_on with | _ j ih =>
  --> ih : ∀ m < j, m < nP → ∀ i ≤ m, (ip (un i)) (un m) = Lc i i * dl i m
  intro hj
  --> hj : j < nP
  have a (i) (hi : i < j) : ip (un i) (un j) = 0 := by
    rw [un_eq j, map_sub, Lc_eq, lin_r, sum_eq_single_of_mem i (mem_range.2 hi), ih i hi (by omega) i le_rfl]
    --> ⊢ Lc i j - Lc i j / Lc i i * (Lc i i * dl i i) = 0
    · simp [dl, (H i (by omega)).ne']
    --> ⊢ ∀ b ∈ range j, b ≠ i → Lc b j / Lc b b * (ip (un i)) (un b) = 0
    · intro k hk e; rw [mem_range] at hk
      --> k : ℕ;  hk : k < j;  e : k ≠ i  ⊢ Lc k j / Lc k k * (ip (un i)) (un k) = 0
      rcases le_total i k with h | h
      --> h : i ≤ k
      · simp [ih k hk (by omega) i h, dl, e.symm]
      --> h : k ≤ i
      · rw [ipP.s]; /-> ⊢ Lc k j / Lc k k * (ip (un k)) (un i) = 0 -/ simp [ih i hi (by omega) k h, dl, e]
  intro i hi
  --> i : ℕ;  hi : i ≤ j
  rcases hi.lt_or_eq with h | rfl
  --> h : i < j
  · simp [a i h, dl, h.ne]
  --> ih : ∀ m < i, m < nP → ∀ i ≤ m, (ip (un i)) (un m) = Lc i i * dl i m;  hj : i < nP
  --> a : ∀ i_1 < i, (ip (un i_1)) (un i) = 0;  hi : i ≤ i  ⊢ (ip (un i)) (un i) = Lc i i * dl i i
  · nth_rw 2 [un_eq]; rw [map_sub, Lc_eq, lin_r, sum_eq_zero fun k hk => by rw [ipP.s, a k (mem_range.1 hk), mul_zero]]; /-> ⊢ Lc i i - 0 = Lc i i * dl i i -/ simp [dl]
lemma Facts.orth (F : Facts) {i j} (hi : i < nP) (hj : j < nP) : ip (φ i) (φ j) = dl i j := by
  wlog h : i ≤ j
  --> this : Facts → ∀ {i j : ℕ}, i < nP → j < nP → i ≤ j → (ip (φ i)) (φ j) = dl i j;  h : ¬i ≤ j
  · rw [ipP.s, dl_comm]; /-> ⊢ (ip (φ j)) (φ i) = dl j i -/ exact this F hj hi (by omega)
  --> h : i ≤ j
  have e (j) : φ j = (1 / √(Lc j j)) • un j := by simp only [φ, un, lin, Cf, smul_sum, mul_smul]
  have H := F.f_orb.2.2.2.2.2.1
  --> H : ∀ j < nP, 0 < Lc j j
  simp only [e, map_smul, LinearMap.smul_apply, un_orth H j hj i h, dl_eq, smul_eq_mul]
  --> ⊢ 1 / √(Lc j j) * (1 / √(Lc i i) * (Lc i i * if i = j then 1 else 0)) = if i = j then 1 else 0
  split_ifs with e
  --> e : i = j  ⊢ 1 / √(Lc j j) * (1 / √(Lc i i) * (Lc i i * 1)) = 1
  · subst e; have := H i hi; field_simp; /-> e : ∀ (j : ℕ), φ j = (1 / √(Lc j j)) • un j;  hj : i < nP;  h : i ≤ i;  this : 0 < Lc i i  ⊢ Lc i i = √(Lc i i) ^ 2 -/ rw [sq_sqrt this.le]
  --> e : ¬i = j  ⊢ 1 / √(Lc j j) * (1 / √(Lc i i) * (Lc i i * 0)) = 0
  · simp
lemma Facts.mP (F : Facts) : m ≤ nP := F.f_orb.2.1
lemma Facts.on (F : Facts) : ON := fun _ a _ b => F.orth (a.trans_le F.mP) (b.trans_le F.mP)
lemma Facts.cls (F : Facts) {i} (h : i < nP) : cl i ≤ nC ∧ (cl i = 0 ↔ m ≤ i) := by have := F.f_orb.2.2.2.2.2.2.2 i h; /-> this : cl i ≤ nC ∧ (i < m ∧ cl i ≠ 0 ∨ m ≤ i ∧ cl i = 0) -/ omega
lemma Facts.small (F : Facts) {p} (h : p < m) : φ p = lin nS (Cf p) G :=
  sum_cut F.f_orb.2.2.2.1 fun a ha hb => by rw [(F.f_orb.2.2.2.2.2.2.1 p h a ha).resolve_left (by omega), zero_smul]
lemma Facts.rep (F : Facts) {k} (h : k < nV) {d} (hd : d < 3) : VA (rep d (fi k d)) = VA k ∧ VZ (rep d (fi k d)) d = VZ k d := by
  rcases (F.f_rep k h).2 d hd with e | e <;> simp [e]
lemma ml_sym (v f g) : ip (ml v f) g = ip (ml v g) f := by rw [ip_ml, ipP.s]
lemma Facts.gm_eq (F : Facts) {k p q} (h : k < nV) (hp : p < m) (hq : q < m) : gm k p q = ip (ml (VGa k) (φ p)) (φ q) := by
  have e (a b) : T3 k a b = ip (ml (VGa k) (G a)) (G b) := by
    rw [VGa, G, G, gau3 (GA_pos a) (GA_pos b) (F.f_rep k h).1]; /-> ⊢ T3 k a b = ∏ d, i3 (GA a) (GZ a ↑d) (GA b) (GZ b ↑d) (VA k) (VZ k ↑d) -/ simp [T3, T1, F.rep h, Fin.prod_univ_three]
  have e2 (p q) (hp : p < m) (hq : q < m) (h : q ≤ p) : gl k p q = ip (ml (VGa k) (φ p)) (φ q) := by
    rw [gl, if_pos h, F.small hp, F.small hq, lin_map ( ml _), lin_lin, sum_tri]; refine scongr fun a _ => ?_
    --> a : ℕ;  x✝ : a < nS
    --> ⊢ Cf p a * Hf k a q + Cf q a * Hf k a p = ∑ j ∈ range a, (Cf p a * (ip ((ml (VGa k)) (G a))) (G j) * Cf q j + Cf p j * (ip ((ml (VGa k)) (G j))) (G a) * Cf q a) + Cf p a * (ip ((ml (VGa k)) (G a))) (G a) * Cf q a
    simp only [Hf, mul_add, mul_sum, e]; rw [add_add_add_comm, ← sum_add_distrib]; congr 1
    --> ⊢ ∑ x ∈ range a, (Cf p a * (Cf q x * (ip ((ml (VGa k)) (G a))) (G x)) + Cf q a * (Cf p x * (ip ((ml (VGa k)) (G a))) (G x))) = …
    · exact scongr fun b _ => by rw [ml_sym _ (G b)]; /-> b : ℕ;  x✝ : b < a  ⊢ Cf p a * (Cf q b * (ip ((ml (VGa k)) (G a))) (G b)) + Cf q a * (Cf p b * (ip ((ml (VGa k)) (G a))) (G b)) = Cf p a * (ip ((ml (VGa k)) (G a))) (G b) * Cf q b + Cf p b * (ip ((ml (VGa k)) (G a))) (G b) * Cf q a -/ ring
    --> ⊢ Cf p a * (Cf q a * (ip ((ml (VGa k)) (G a))) (G a) / 2) + Cf q a * (… / 2) = Cf p a * (ip ((ml (VGa k)) (G a))) (G a) * Cf q a
    · ring
  unfold gm; split_ifs with c
  --> c : q ≤ p  ⊢ gl k p q = (ip ((ml (VGa k)) (φ p))) (φ q)
  · exact e2 p q hp hq c
  --> c : ¬q ≤ p  ⊢ gl k q p = (ip ((ml (VGa k)) (φ p))) (φ q)
  · rw [ml_sym]; /-> ⊢ gl k q p = (ip ((ml (VGa k)) (φ q))) (φ p) -/ exact e2 q p hq hp (by omega)

/-! ## Hardy's inequality -/
abbrev Cfg := Fin 18 → Space
def dir (i : Fin 18) (k : Fin 3) : Cfg := Pi.single i (ek k)
structure Tst where
  f : Cfg → ℝ
  sm : ContDiff ℝ (⊤ : ℕ∞) f
  cs : HasCompactSupport f
def Tst.d (ψ : Tst) (i : Fin 18) (k : Fin 3) (x : Cfg) : ℝ := fderiv ℝ ψ.f x (dir i k)
@[fun_prop] lemma Tst.c (ψ : Tst) : Continuous ψ.f := ψ.sm.continuous
@[fun_prop] lemma Tst.cd (ψ : Tst) (i k) : Continuous (ψ.d i k) := (ψ.sm.continuous_fderiv (by simp)).clm_apply continuous_const
lemma Tst.int (ψ : Tst) {g : Cfg → ℝ} (c : Continuous g) (h : ∀ x, ψ.f x = 0 → (∀ i k, ψ.d i k x = 0) → g x = 0) : Integrable g :=
  c.integrable_of_hasCompactSupport (.intro ψ.cs fun x hx => h x (image_eq_zero_of_notMem_tsupport hx) fun i k => by simp [Tst.d, fderiv_of_notMem_tsupport ℝ hx])
lemma Tst.line (ψ : Tst) (i k x) : HasDerivAt (fun t : ℝ => ψ.f (x + t • dir i k)) (ψ.d i k x) 0 :=
  (ψ.sm.differentiable (by simp) x).hasFDerivAt.hasLineDerivAt _
def Tst.T (ψ : Tst) (i : Fin 18) : ℝ := ∫ x, ∑ k, ψ.d i k x ^ 2
lemma Tst.iT (ψ : Tst) (i) : Integrable fun x => ∑ k, ψ.d i k x ^ 2 := ψ.int (by fun_prop) (by simp +contextual)
instance : (volume : Measure Cfg).IsAddHaarMeasure := Measure.pi.isAddHaarMeasure _
lemma hardy0 (ψ : Tst) (i) {y : Cfg → Space} (c : Continuous y) (h : ∀ x k (t : ℝ), y (x + t • dir i k) = y x + t • ek k) {ε : ℝ} (he : 0 < ε) :
    Integrable (fun x => ψ.f x ^ 2 / (‖y x‖ ^ 2 + ε)) ∧ ∫ x, ψ.f x ^ 2 / (‖y x‖ ^ 2 + ε) ≤ 4 * ψ.T i := by
  obtain ⟨w, hw⟩ : ∃ w : Cfg → ℝ, w = fun x => (‖y x‖ ^ 2 + ε)⁻¹ := ⟨_, rfl⟩
  have cw : Continuous w := hw ▸ Continuous.inv₀ (by fun_prop) fun x => by positivity
  simp only [show ∀ x, ψ.f x ^ 2 / (‖y x‖ ^ 2 + ε) = ψ.f x ^ 2 * w x from fun x => by rw [hw]; /-> x : Cfg  ⊢ ψ.f x ^ 2 / (‖y x‖ ^ 2 + ε) = ψ.f x ^ 2 * (fun x => (‖y x‖ ^ 2 + ε)⁻¹) x -/ rfl]
  --> ⊢ Integrable (fun x => ψ.f x ^ 2 * w x) volume ∧ ∫ (x : Cfg), ψ.f x ^ 2 * w x ≤ 4 * ψ.T i
  have dw (x k) : HasDerivAt (fun t : ℝ => w (x + t • dir i k)) (-2 * y x k * w x ^ 2) 0 := by
    have := (((((hasDerivAt_id' (0:ℝ)).smul_const (ek k)).const_add (y x)).norm_sq).add_const ε).fun_inv (by positivity)
    --> this : HasDerivAt (fun i => (‖y x + i • ek k‖ ^ 2 + ε)⁻¹) (-(2 * inner ℝ (y x + 0 • ek k) (1 • ek k)) / (‖y x + 0 • ek k‖ ^ 2 + ε) ^ 2) 0
    simp only [hw, h]; /-> ⊢ HasDerivAt (fun t => (‖y x + t • ek k‖ ^ 2 + ε)⁻¹) (-2 * (y x).ofLp k * (‖y x‖ ^ 2 + ε)⁻¹ ^ 2) 0 -/ exact this.congr_deriv (by simp [ek, EuclideanSpace.inner_single_right, div_eq_mul_inv])
  let D (k x) := 2 * ψ.f x * ψ.d i k x * y x k * w x + ψ.f x ^ 2 * (w x - 2 * y x k ^ 2 * w x ^ 2)
  have iD (k) : Integrable (D k) := ψ.int (by fun_prop) (by simp +contextual [D])
  have z (k) : ∫ x, D k x = 0 := by
    simpa using integral_bilinear_hasLineDerivAt_right_eq_neg_left_of_integrable (μ := volume) (B := ContinuousLinearMap.mul ℝ ℝ) (v := dir i k)
      (f := fun _ => 1) (f' := fun _ => 0) (g := fun x => ψ.f x ^ 2 * y x k * w x) (g' := D k) (by simp) (by simpa using iD k)
      (ψ.int (by fun_prop) (by simp +contextual)) (by intros; exact hasDerivAt_const _ _) (by
        --> ⊢ ∀ x ∈ tsupport fun x => 1, HasLineDerivAt ℝ (fun x => ψ.f x ^ 2 * (y x).ofLp k * w x) (D k x) x (dir i k)
        intro x; intros
        --> x : Cfg;  a✝ : x ∈ tsupport fun x => 1
        simp only [HasLineDerivAt, h, show ∀ t : ℝ, (y x + t • ek k) k = y x k + t by simp [ek]]
        --> ⊢ HasDerivAt (fun t => ψ.f (x + t • dir i k) ^ 2 * ((y x).ofLp k + t) * w (x + t • dir i k)) (D k x) 0
        exact ((((ψ.line i k x).fun_pow 2).fun_mul ((hasDerivAt_id' 0).const_add _)).fun_mul (dw x k)).congr_deriv (by simp [D]; /-> ⊢ (2 * ψ.f x * ψ.d i k x * (y x).ofLp k + ψ.f x ^ 2) * w x + -(ψ.f x ^ 2 * (y x).ofLp k * (2 * (y x).ofLp k * w x ^ 2)) = 2 * ψ.f x * ψ.d i k x * (y x).ofLp k * w x + ψ.f x ^ 2 * (w x - 2 * (y x).ofLp k ^ 2 * w x ^ 2) -/ ring))
  have i1 : Integrable fun x => ψ.f x ^ 2 * w x := ψ.int (by fun_prop) (by simp +contextual)
  have i2 := integrable_finset_sum univ fun k _ => iD k
  --> i2 : Integrable (fun a => ∑ i, D i a) volume
  refine ⟨i1, (integral_mono i1 (((ψ.iT i).const_mul 4).add (i2.const_mul 2)) fun x => ?_).trans_eq ?_⟩
  --> x : Cfg  ⊢ ψ.f x ^ 2 * w x ≤ ((fun x => 4 * ∑ k, ψ.d i k x ^ 2) + fun x => 2 * ∑ i, D i x) x
  · have w0 : 0 < w x := by rw [hw]; /-> ⊢ 0 < (fun x => (‖y x‖ ^ 2 + ε)⁻¹) x -/ positivity
    have e : w x * (‖y x‖ ^ 2 + ε) = 1 := by rw [hw]; /-> ⊢ (fun x => (‖y x‖ ^ 2 + ε)⁻¹) x * (‖y x‖ ^ 2 + ε) = 1 -/ field_simp
    simp only [EuclideanSpace.norm_sq_eq, norm_eq_abs, sq_abs, Pi.add_apply, D, Fin.sum_univ_three] at e ⊢
    --> e : w x * ((y x).ofLp 0 ^ 2 + (y x).ofLp 1 ^ 2 + (y x).ofLp 2 ^ 2 + ε) = 1
    --> ⊢ ψ.f x ^ 2 * w x ≤ 4 * (ψ.d i 0 x ^ 2 + ψ.d i 1 x ^ 2 + ψ.d i 2 x ^ 2) + 2 * (2 * ψ.f x * ψ.d i 0 x * (y x).ofLp 0 * w x + ψ.f x ^ 2 * (w x - 2 * (y x).ofLp 0 ^ 2 * w x ^ 2) + (2 * ψ.f x * ψ.d i 1 x * (y x).ofLp 1 * w x + ψ.f x ^ 2 * (w x - 2 * (y x).ofLp 1 ^ 2 * w x ^ 2)) + (2 * ψ.f x * ψ.d i 2 x * (y x).ofLp 2 * w x + ψ.f x ^ 2 * (w x - 2 * (y x).ofLp 2 ^ 2 * w x ^ 2)))
    have s (k) := sq_nonneg (2 * ψ.d i k x + ψ.f x * y x k * w x)
    --> s : ∀ (k : Fin 3), 0 ≤ (2 * ψ.d i k x + ψ.f x * (y x).ofLp k * w x) ^ 2
    linarith [s 0, s 1, s 2, congrArg (· * (ψ.f x ^ 2 * w x)) e, show 0 ≤ ε * (ψ.f x * w x) ^ 2 by positivity]
  --> ⊢ ∫ (x : Cfg), ((fun x => 4 * ∑ k, ψ.d i k x ^ 2) + fun x => 2 * ∑ i, D i x) x = 4 * ψ.T i
  · rw [integral_add' ((ψ.iT i).const_mul 4) (i2.const_mul 2), integral_const_mul, integral_const_mul, integral_finset_sum _ fun k _ => iD k]
    --> ⊢ (4 * ∫ (a : Cfg), ∑ k, ψ.d i k a ^ 2) + 2 * ∑ i, ∫ (a : Cfg), D i a = 4 * ψ.T i
    simp [z, Tst.T]
lemma hardy (ψ : Tst) (i) {y : Cfg → Space} (c : Continuous y) (h : ∀ x k (t : ℝ), y (x + t • dir i k) = y x + t • ek k) :
    Integrable (fun x => ψ.f x ^ 2 / ‖y x‖ ^ 2) ∧ ∫ x, ψ.f x ^ 2 / ‖y x‖ ^ 2 ≤ 4 * ψ.T i := by
  have mψ := ψ.c.measurable; have my := c.measurable
  --> mψ : Measurable ψ.f;  my : Measurable y
  have key : ∫⁻ x, ENNReal.ofReal (ψ.f x ^ 2 / ‖y x‖ ^ 2) ≤ ENNReal.ofReal (4 * ψ.T i) := by
    refine (lintegral_mono fun x => ?_).trans ((lintegral_liminf_le (u := Filter.atTop) (f := fun (n : ℕ) x => ENNReal.ofReal (ψ.f x ^ 2 / (‖y x‖ ^ 2 + 1 / (n + 1)))) fun n => by fun_prop).trans
      (Filter.liminf_le_of_frequently_le' (.of_forall fun n => ?_)))
    --> x : Cfg
    --> ⊢ … ≤ Filter.liminf (fun i => ENNReal.ofReal (ψ.f x ^ 2 / (‖y x‖ ^ 2 + 1 / (↑i + 1)))) Filter.atTop
    · by_cases e : y x = 0
      --> e : y x = 0
      · simp [e]
      --> e : ¬y x = 0
      · exact le_of_eq_of_le (by simp) (ENNReal.tendsto_ofReal ((tendsto_const_nhds (x := ψ.f x ^ 2)).div (tendsto_one_div_add_atTop_nhds_zero_nat.const_add (‖y x‖ ^ 2)) (by simpa))).liminf_eq.ge
    --> n : ℕ
    --> ⊢ ∫⁻ (a : Cfg), ENNReal.ofReal (ψ.f a ^ 2 / (‖y a‖ ^ 2 + 1 / (↑n + 1))) ≤ ENNReal.ofReal (4 * ψ.T i)
    · have := hardy0 ψ i c h (ε := 1 / (n + 1)) (by positivity)
      --> this : Integrable (fun x => ψ.f x ^ 2 / (‖y x‖ ^ 2 + 1 / (↑n + 1))) volume ∧ ∫ (x : Cfg), ψ.f x ^ 2 / (‖y x‖ ^ 2 + 1 / (↑n + 1)) ≤ 4 * ψ.T i
      rw [← ofReal_integral_eq_lintegral_ofReal this.1 (ae_of_all _ fun x => by positivity)]; /-> ⊢ ENNReal.ofReal (∫ (x : Cfg), ψ.f x ^ 2 / (‖y x‖ ^ 2 + 1 / (↑n + 1))) ≤ ENNReal.ofReal (4 * ψ.T i) -/ exact ENNReal.ofReal_le_ofReal this.2
  have p : 0 ≤ᵐ[volume] fun x => ψ.f x ^ 2 / ‖y x‖ ^ 2 := ae_of_all _ fun x => by positivity
  have i1 : Integrable fun x => ψ.f x ^ 2 / ‖y x‖ ^ 2 := ⟨Measurable.aestronglyMeasurable (by fun_prop), (hasFiniteIntegral_iff_ofReal p).2 (key.trans_lt ENNReal.ofReal_lt_top)⟩
  rw [← ofReal_integral_eq_lintegral_ofReal i1 p, ENNReal.ofReal_le_ofReal_iff (by unfold Tst.T; positivity)] at key
  --> key : ∫ (x : Cfg), ψ.f x ^ 2 / ‖y x‖ ^ 2 ≤ 4 * ψ.T i
  exact ⟨i1, key⟩
lemma Tst.i2 (ψ : Tst) : Integrable fun x => ψ.f x ^ 2 := ψ.int (by fun_prop) (by simp +contextual)
lemma coul_int (ψ : Tst) (i) {y : Cfg → Space} (c : Continuous y) (h : ∀ x k (t : ℝ), y (x + t • dir i k) = y x + t • ek k) :
    Integrable fun x => 1 / ‖y x‖ * ψ.f x ^ 2 := by
  have mψ := ψ.c.measurable; have my := c.measurable
  --> mψ : Measurable ψ.f;  my : Measurable y
  refine ((hardy ψ i c h).1.add ψ.i2).mono' (Measurable.aestronglyMeasurable (by fun_prop)) (ae_of_all _ fun x => ?_)
  --> x : Cfg  ⊢ ‖1 / ‖y x‖ * ψ.f x ^ 2‖ ≤ ((fun x => ψ.f x ^ 2 / ‖y x‖ ^ 2) + fun x => ψ.f x ^ 2) x
  rw [norm_of_nonneg (by positivity), Pi.add_apply]
  --> ⊢ 1 / ‖y x‖ * ψ.f x ^ 2 ≤ ψ.f x ^ 2 / ‖y x‖ ^ 2 + ψ.f x ^ 2
  grw [show 1 / ‖y x‖ ≤ (1 / ‖y x‖) ^ 2 + 1 by nlinarith [sq_nonneg (1 / ‖y x‖ - 1 / 2)]]; apply le_of_eq; /-> ⊢ ((1 / ‖y x‖) ^ 2 + 1) * ψ.f x ^ 2 = ψ.f x ^ 2 / ‖y x‖ ^ 2 + ψ.f x ^ 2 -/ ring

/-! ## Operators on many-electron functions -/
open Function (update)
def Dom {X : Type*} [MeasurableSpace X] (w : X → ℝ) : Submodule ℝ (X → ℝ) where
  carrier := {f | Measurable f ∧ ∃ C, ∀ x, |f x| ≤ C * w x}
  zero_mem' := ⟨measurable_const, 0, by simp⟩
  add_mem' := fun ⟨a, C, b⟩ ⟨c, D, d⟩ => ⟨a.add c, C + D, fun x => (abs_add_le _ _).trans (by linarith [b x, d x])⟩
  smul_mem' := fun t _ ⟨a, C, b⟩ => ⟨a.const_smul t, |t| * C, fun x => by simp only [Pi.smul_apply, smul_eq_mul, abs_mul]; /-> ⊢ |t| * |x✝¹ x| ≤ |t| * C * w x -/ grw [b, mul_assoc]⟩
section Dom
variable {X : Type*} [MeasureSpace X] {w f g : X → ℝ}
def Wt (w : X → ℝ) : Prop := Integrable w ∧ ∀ x, 0 ≤ w x ∧ w x ≤ 1
lemma Wt.bdd (W : Wt w) (h : f ∈ Dom w) : ∃ C, ∀ x, |f x| ≤ C :=
  let ⟨C, b⟩ := h.2; ⟨|C|, fun x => (b x).trans (by have := W.2 x; /-> this : 0 ≤ w x ∧ w x ≤ 1  ⊢ C * w x ≤ |C| -/ nlinarith [le_abs_self C, abs_nonneg C])⟩
lemma Wt.int (W : Wt w) (h : f ∈ Dom w) : Integrable f :=
  let ⟨C, b⟩ := h.2; (W.1.const_mul C).mono' h.1.aestronglyMeasurable (ae_of_all _ b)
lemma Wt.int2 (W : Wt w) (f g : Dom w) : Integrable fun x => f.1 x * g.1 x :=
  let ⟨_, b⟩ := W.bdd f.2; (W.int g.2).bdd_mul f.2.1.aestronglyMeasurable (ae_of_all _ b)
def Wt.B (W : Wt w) : Dom w →ₗ[ℝ] Dom w →ₗ[ℝ] ℝ := LinearMap.mk₂ ℝ (fun f g => ∫ x, f.1 x * g.1 x)
  (fun a b c => by simp [add_mul, integral_add (W.int2 a c) (W.int2 b c)]) (by simp [mul_assoc, integral_const_mul])
  (fun a b c => by simp [mul_add, integral_add (W.int2 a b) (W.int2 a c)]) (fun t => by simp [mul_left_comm _ t, integral_const_mul])
lemma Wt.B_def (W : Wt w) (f g) : W.B f g = ∫ x, f.1 x * g.1 x := rfl
lemma Wt.ps (W : Wt w) : PS W.B := ⟨fun _ _ => by simp only [W.B_def, mul_comm], fun _ => integral_nonneg fun _ => mul_self_nonneg _⟩
end Dom
def w1 (y : Space) : ℝ := ((1 + ‖y‖) ^ 4)⁻¹
def wN (x : Cfg) : ℝ := ∏ i, w1 (x i)
def wE (p : Cfg × Space) : ℝ := wN p.1 * w1 p.2
lemma W1 : Wt w1 := ⟨(integrable_one_add_norm (E := Space) (r := 4) (by simp; norm_num)).congr (ae_of_all _ fun y => by simp [w1]),
  fun y => ⟨by unfold w1; positivity, inv_le_one_of_one_le₀ (one_le_pow₀ (by simp))⟩⟩
lemma WNN : Wt wN := ⟨Integrable.fintype_prod fun _ => W1.1, fun _ => ⟨prod_nonneg fun _ _ => (W1.2 _).1, prod_le_one (fun _ _ => (W1.2 _).1) fun _ _ => (W1.2 _).2⟩⟩
lemma WE : Wt wE := ⟨WNN.1.mul_prod W1.1, fun _ => ⟨mul_nonneg (WNN.2 _).1 (W1.2 _).1, mul_le_one₀ (WNN.2 _).2 (W1.2 _).1 (W1.2 _).2⟩⟩
lemma S_dom (f : S) : ⇑f ∈ Dom w1 := by
  obtain ⟨C, h⟩ : ∃ C, ∀ x, (1 + ‖x‖) ^ 4 * ‖iteratedFDeriv ℝ 0 f x‖ ≤ C := ⟨_, SchwartzMap.one_add_le_sup_seminorm_apply (𝕜 := ℝ) (m := (4, 0)) le_rfl le_rfl f⟩
  exact ⟨f.continuous.measurable, C, fun x => (le_mul_inv_iff₀ (by positivity)).2 (by simpa [mul_comm] using h x)⟩
abbrev V := Dom wN
def iv : V →ₗ[ℝ] V →ₗ[ℝ] ℝ := WNN.B
lemma iv_def (A B : V) : iv A B = ∫ x, A.1 x * B.1 x := rfl
lemma ivP : PS iv := WNN.ps
attribute [irreducible] iv
def Tw0 (i : Fin 18) (p : Cfg × Space) : Cfg × Space := (update p.1 i p.2, p.1 i)
def Tw (i : Fin 18) : Cfg × Space ≃ᵐ Cfg × Space := .ofInvolutive (Tw0 i) (fun p => by simp [Tw0]) (measurable_update'.prodMk (by fun_prop))
@[simp] lemma Tw_apply (i p) : Tw i p = (update p.1 i p.2, p.1 i) := rfl
lemma Tw_mp (i) : MeasurePreserving (Tw i) := by
  have a := volume_preserving_piFinSuccAbove (fun _ : Fin 19 => Space) 0
  --> a : MeasurePreserving (⇑(MeasurableEquiv.piFinSuccAbove (fun x => Space) 0)) volume volume
  have b := (volume_measurePreserving_piCongrLeft (fun _ : Fin 19 => Space) (Equiv.swap 0 i.succ)).symm
  --> b : MeasurePreserving (⇑(MeasurableEquiv.piCongrLeft (fun x => Space) (Equiv.swap 0 i.succ)).symm) volume volume
  convert! Measure.measurePreserving_swap.comp (a.comp (b.comp (a.symm.comp Measure.measurePreserving_swap))) using 1
  --> ⊢ ⇑(Tw i) = Prod.swap ∘ ⇑(MeasurableEquiv.piFinSuccAbove (fun x => Space) 0) ∘ ⇑(MeasurableEquiv.piCongrLeft (fun x => Space) (Equiv.swap 0 i.succ)).symm ∘ ⇑(MeasurableEquiv.piFinSuccAbove (fun x => Space) 0).symm ∘ Prod.swap
  funext p
  --> p : Cfg × Space  ⊢ (Tw i) p = (Prod.swap ∘ …) p
  refine Prod.ext (funext fun j => ?_) ?_
  --> j : Fin 18  ⊢ ((Tw i) p).1 j = (… p).1 j
  · show _ = (Fin.insertNth (α := fun _ => Space) 0 p.2 p.1) (Equiv.swap 0 i.succ j.succ)
    --> ⊢ ((Tw i) p).1 j = Fin.insertNth 0 p.2 p.1 ((Equiv.swap 0 i.succ) j.succ)
    by_cases h : j = i <;> simp [h, Equiv.swap_apply_def]
  --> ⊢ ((Tw i) p).2 = (… p).2
  · show _ = (Fin.insertNth (α := fun _ => Space) 0 p.2 p.1) (Equiv.swap 0 i.succ 0)
    --> ⊢ ((Tw i) p).2 = Fin.insertNth 0 p.2 p.1 ((Equiv.swap 0 i.succ) 0)
    simp
lemma wN_up (x i y) : wN (update x i y) = w1 y * ∏ j ∈ univ.erase i, w1 (x j) := by
  rw [wN, ← mul_prod_erase _ _ (mem_univ i), Function.update_self]; congr 1
  --> ⊢ ∏ x_1 ∈ univ.erase i, w1 (update x i y x_1) = ∏ j ∈ univ.erase i, w1 (x j)
  exact prod_congr rfl fun j h => by rw [Function.update_of_ne (ne_of_mem_erase h)]
lemma wN_eq (x i) : wN x = w1 (x i) * ∏ j ∈ univ.erase i, w1 (x j) := by rw [← wN_up]; /-> ⊢ wN x = wN (update x i (x i)) -/ simp
lemma sl_dom (A : V) (x i) : (fun y => A.1 (update x i y)) ∈ Dom w1 :=
  let ⟨C, h⟩ := A.2.2; ⟨A.2.1.comp (measurable_update x), C * ∏ j ∈ univ.erase i, w1 (x j), fun y => (h _).trans_eq (by rw [wN_up]; /-> ⊢ C * (w1 y * ∏ j ∈ univ.erase i, w1 (x j)) = (C * ∏ j ∈ univ.erase i, w1 (x j)) * w1 y -/ ring)⟩
def cf (i : Fin 18) (g : S) (A : V) (x : Cfg) : ℝ := ∫ y, g y * A.1 (update x i y)
lemma cf_up (i g A x y) : cf i g A (update x i y) = cf i g A x := by simp [cf]
lemma cf_dom (i) (f g : S) (A : V) : (fun x => f (x i) * cf i g A x) ∈ Dom wN := by
  obtain ⟨C, a⟩ := A.2.2; obtain ⟨D, b⟩ := W1.bdd (S_dom g); obtain ⟨E, c⟩ := (S_dom f).2
  --> C : ℝ;  a : ∀ (x : Cfg), |↑A x| ≤ C * wN x;  D : ℝ;  b : ∀ (x : Space), |g x| ≤ D;  E : ℝ
  --> c : ∀ (x : Space), |f x| ≤ E * w1 x
  refine ⟨((S_dom f).1.comp (measurable_pi_apply i)).mul ((((S_dom g).1.comp measurable_snd).mul (A.2.1.comp (measurable_update' (a := i)))).stronglyMeasurable.integral_prod_right' (ν := volume)).measurable,
    E * D * C * ∫ y, w1 y, fun x => ?_⟩
  --> x : Cfg  ⊢ |(fun x => f (x i) * cf i g A x) x| ≤ (E * D * C * ∫ (y : Space), w1 y) * wN x
  have : |cf i g A x| ≤ _ := norm_integral_le_of_norm_le (f := fun y => g y * A.1 (update x i y)) (W1.1.const_mul (D * C * ∏ j ∈ univ.erase i, w1 (x j)))
    (ae_of_all _ fun y => (norm_mul_le_of_le (b y) (a _)).trans_eq (by rw [wN_up]; /-> y : Space  ⊢ D * (C * (w1 y * ∏ j ∈ univ.erase i, w1 (x j))) = (D * C * ∏ j ∈ univ.erase i, w1 (x j)) * w1 y -/ ring))
  --> this : |cf i g A x| ≤ ∫ (x_1 : Space), (D * C * ∏ j ∈ univ.erase i, w1 (x j)) * w1 x_1
  exact (norm_mul_le_of_le (α := ℝ) (c _) this).trans_eq (by rw [integral_const_mul, wN_eq x i]; /-> ⊢ E * w1 (x i) * ((D * C * ∏ j ∈ univ.erase i, w1 (x j)) * ∫ (a : Space), w1 a) = (E * D * C * ∫ (y : Space), w1 y) * (w1 (x i) * ∏ j ∈ univ.erase i, w1 (x j)) -/ ring)
abbrev OV := Fin 18 → Module.End ℝ V
abbrev OS := Module.End ℝ S
def eo (f g : S) : OV := fun i =>
  { toFun A := ⟨_, cf_dom i f g A⟩
    map_add' A B := by
      --> ⊢ ⟨fun x => f (x i) * cf i g (A + B) x, ⋯⟩ = ⟨fun x => f (x i) * cf i g A x, ⋯⟩ + ⟨fun x => f (x i) * cf i g B x, ⋯⟩
      ext x; /-> x : Cfg  ⊢ ↑… x = ↑(⟨fun x => f (x i) * cf i g A x, ⋯⟩ + ⟨fun x => f (x i) * cf i g B x, ⋯⟩) x -/ simp [cf, mul_add, integral_add (W1.int2 ⟨_, S_dom g⟩ ⟨_, sl_dom A x i⟩) (W1.int2 ⟨_, S_dom g⟩ ⟨_, sl_dom B x i⟩)]
    map_smul' t A := by ext x; simp [cf, mul_left_comm _ t, integral_const_mul] }
def mo (g : S) : OV := fun i =>
  { toFun A := ⟨fun x => g (x i) * A.1 x, ((S_dom g).1.comp (measurable_pi_apply i)).mul A.2.1,
      let ⟨C, a⟩ := A.2.2; let ⟨D, b⟩ := W1.bdd (S_dom g); ⟨D * C, fun x => (norm_mul_le_of_le (α := ℝ) (b _) (a x)).trans_eq (by ring)⟩⟩
    map_add' A B := by ext x; /-> x : Cfg  ⊢ ↑⟨fun x => g (x i) * ↑(A + B) x, ⋯⟩ x = ↑(⟨fun x => g (x i) * ↑A x, ⋯⟩ + ⟨fun x => g (x i) * ↑B x, ⋯⟩) x -/ simp [mul_add]
    map_smul' t A := by ext x; simp [mul_left_comm _ t] }
def pe (σ : Equiv.Perm (Fin 18)) : Module.End ℝ V where
  toFun A := ⟨fun x => A.1 (x ∘ σ), A.2.1.comp (measurable_pi_lambda _ fun _ => measurable_pi_apply _), let ⟨C, a⟩ := A.2.2; ⟨C, fun x => (a _).trans_eq (congrArg _ (Equiv.prod_comp σ fun i => w1 (x i)))⟩⟩
  map_add' _ _ := rfl
  map_smul' _ _ := rfl
lemma eo_apply (f g i A x) : (eo f g i A).1 x = f (x i) * cf i g A x := rfl
lemma mo_apply (g i A x) : (mo g i A).1 x = g (x i) * A.1 x := rfl
lemma pe_apply (σ A x) : (pe σ A).1 x = A.1 (x ∘ σ) := rfl
def tn (A : V) (f : S) : Dom wE := ⟨fun p => A.1 p.1 * f p.2, (A.2.1.comp measurable_fst).mul ((S_dom f).1.comp measurable_snd),
  let ⟨C, a⟩ := A.2.2; let ⟨D, b⟩ := (S_dom f).2; ⟨C * D, fun p => (norm_mul_le_of_le (α := ℝ) (a _) (b _)).trans_eq (by rw [wE]; /-> ⊢ C * wN p.1 * (D * w1 p.2) = C * D * (wN p.1 * w1 p.2) -/ ring)⟩⟩
def tE (i : Fin 18) : Module.End ℝ (Dom wE) where
  toFun A := ⟨fun p => A.1 (Tw i p), A.2.1.comp (Tw i).measurable, let ⟨C, a⟩ := A.2.2; ⟨C, fun p => (a _).trans_eq (by simp only [wE, Tw_apply, wN_up, wN_eq p.1 i]; /-> ⊢ C * ((w1 p.2 * ∏ j ∈ univ.erase i, w1 (p.1 j)) * w1 (p.1 i)) = C * ((w1 (p.1 i) * ∏ j ∈ univ.erase i, w1 (p.1 j)) * w1 p.2) -/ ring)⟩⟩
  map_add' _ _ := rfl
  map_smul' _ _ := rfl
lemma tn_apply (A f p) : (tn A f).1 p = A.1 p.1 * f p.2 := rfl
lemma tE_apply (i A p) : (tE i A).1 p = A.1 (update p.1 i p.2, p.1 i) := rfl
attribute [irreducible] eo mo pe tn tE
lemma tn_tn (A B f g) : WE.B (tn A f) (tn B g) = ip f g * iv A B := by
  rw [mul_comm, ip_def, iv_def, ← integral_prod_mul, WE.B_def]; congr 1; ext p; simp only [tn_apply]; /-> p : Cfg × Space  ⊢ ↑A p.1 * f p.2 * (↑B p.1 * g p.2) = ↑A p.1 * ↑B p.1 * (f p.2 * g p.2) -/ ring
lemma tn_tE (i A B f g) : WE.B (tn A g) (tE i (tn B f)) = iv A (eo f g i B) := by
  rw [iv_def]; refine (integral_prod _ (WE.int2 _ _)).trans ?_
  --> ⊢ ∫ (x : Cfg) (y : Space), ↑(tn A g) (x, y) * ↑((tE i) (tn B f)) (x, y) = ∫ (x : Cfg), ↑A x * ↑((eo f g i) B) x
  simp only [tE_apply, tn_apply, eo_apply, cf, ← integral_const_mul]; congr 1; ext x; congr 1; ext y; /-> x : Cfg;  y : Space  ⊢ ↑A x * g y * (↑B (update x i y) * f (x i)) = ↑A x * (f (x i) * (g y * ↑B (update x i y))) -/ ring
lemma tE_adj (i A B) : WE.B (tE i A) B = WE.B A (tE i B) := by
  rw [WE.B_def, WE.B_def, ← (Tw_mp i).integral_comp']; /-> ⊢ ∫ (x : Cfg × Space), ↑((tE i) A) ((Tw i) x) * ↑B ((Tw i) x) ∂volume = ∫ (x : Cfg × Space), ↑A x * ↑((tE i) B) x -/ simp [tE_apply]
lemma eo_adj (f g i A B) : iv (eo f g i A) B = iv A (eo g f i B) := by rw [ivP.s, ← tn_tE, ← tn_tE, ← tE_adj, WE.ps.s]
lemma eo_eo (f g f' g' i A) : eo f g i (eo f' g' i A) = ip g f' • eo f g' i A := by
  ext x; rw [eo_apply, cf]; /-> x : Cfg  ⊢ f (x i) * ∫ (y : Space), g y * ↑((eo f' g' i) A) (update x i y) = ↑((ip g) f' • (eo f g' i) A) x -/ simp [eo_apply, cf_up, ← mul_assoc, integral_mul_const, ip_def, mul_comm (f _)]
lemma eo_comm {i j} (h : i ≠ j) (f g f' g' A) : eo f g i (eo f' g' j A) = eo f' g' j (eo f g i A) := by
  ext x; simp only [eo_apply, cf, Function.update_of_ne h, Function.update_of_ne h.symm, ← integral_const_mul, Function.update_comm h.symm]
  --> x : Cfg
  --> ⊢ ∫ (a : Space) (a_1 : Space), f (x i) * (g a * (f' (x j) * (g' a_1 * ↑A (update (update x i a) j a_1)))) = ∫ (a : Space) (a_1 : Space), f' (x j) * (g' a * (f (x i) * (g a_1 * ↑A (update (update x i a_1) j a))))
  rw [integral_integral_swap]
  --> ⊢ ∫ (y : Space) (x_1 : Space), f (x i) * (g x_1 * (f' (x j) * (g' y * ↑A (update (update x i x_1) j y)))) = …
  · congr 1; ext; congr 1; ext; /-> x✝¹ x✝ : Space  ⊢ f (x i) * (g x✝ * (f' (x j) * (g' x✝¹ * ↑A (update (update x i x✝) j x✝¹)))) = f' (x j) * (g' x✝¹ * (f (x i) * (g x✝ * ↑A (update (update x i x✝) j x✝¹)))) -/ ring
  --> ⊢ Integrable (Function.uncurry fun a a_1 => …) (volume.prod volume)
  obtain ⟨C, a⟩ := WNN.bdd A.2
  --> C : ℝ;  a : ∀ (x : Cfg), |↑A x| ≤ C
  refine (((g.integrable.mul_prod g'.integrable).bdd_mul (f := fun p => A.1 (update (update x i p.1) j p.2))
    (A.2.1.comp (Continuous.measurable (by fun_prop))).aestronglyMeasurable (ae_of_all _ fun _ => a _)).const_mul (f (x i) * f' (x j))).congr (ae_of_all _ fun p => ?_)
  --> p : Space × Space
  --> ⊢ (fun x_1 => f (x i) * f' (x j) * (↑A (update (update x i x_1.1) j x_1.2) * (g x_1.1 * g' x_1.2))) p = Function.uncurry (fun a a_1 => …) p
  simp only [Function.uncurry]; /-> ⊢ f (x i) * f' (x j) * (↑A (update (update x i p.1) j p.2) * (g p.1 * g' p.2)) = f (x i) * (g p.1 * (f' (x j) * (g' p.2 * ↑A (update (update x i p.1) j p.2)))) -/ ring
lemma eo_mo {i j} (h : i ≠ j) (f g k A) : eo f g i (mo k j A) = mo k j (eo f g i A) := by
  ext x; simp only [eo_apply, mo_apply, cf, Function.update_of_ne h.symm, ← integral_const_mul]; congr 1; ext; /-> x : Cfg;  x✝ : Space  ⊢ f (x i) * (g x✝ * (k (x j) * ↑A (update x i x✝))) = k (x j) * (f (x i) * (g x✝ * ↑A (update x i x✝))) -/ ring
lemma pe_eo (σ f g i A) : pe σ (eo f g i A) = eo f g (σ i) (pe σ A) := by
  ext x; /-> x : Cfg  ⊢ ↑((pe σ) ((eo f g i) A)) x = ↑((eo f g (σ i)) ((pe σ) A)) x -/ simp [pe_apply, eo_apply, cf, Function.update_comp_equiv]
def Anti (s : Finset (Fin 18)) (A : V) : Prop := ∀ i ∈ s, ∀ j ∈ s, i ≠ j → pe (Equiv.swap i j) A = -A
/-- The Pauli principle, in the form that the norm of a sum of created states is nonnegative. -/
lemma pauli {ι : Type*} (t : Finset ι) (s) (f : ι → S) (A : ι → V) (h : ∀ k, Anti s (A k)) :
    ∑ i ∈ s, ∑ k ∈ t, ∑ l ∈ t, iv (A k) (eo (f l) (f k) i (A l)) ≤ ∑ k ∈ t, ∑ l ∈ t, ip (f k) (f l) * iv (A k) (A l) := by
  simp only [← tn_tE, ← tn_tn, ← map_sum _ _ t, ← LinearMap.sum_apply t]
  --> ⊢ ∑ x ∈ s, (WE.B (∑ x ∈ t, tn (A x) (f x))) ((tE x) (∑ x ∈ t, tn (A x) (f x))) ≤ (WE.B (∑ x ∈ t, tn (A x) (f x))) (∑ x ∈ t, tn (A x) (f x))
  generalize hF : ∑ k ∈ t, tn (A k) (f k) = F
  --> F : ↥(Dom wE);  hF : ∑ k ∈ t, tn (A k) (f k) = F  ⊢ ∑ x ∈ s, (WE.B F) ((tE x) F) ≤ (WE.B F) F
  have key (j) (hj : j ∈ s) (i) (hi : i ∈ s) : WE.B (tE i F) (tE j F) = -WE.B F (tE j F) + if i = j then WE.B F F + WE.B F (tE j F) else 0 := by
    rw [tE_adj]; split_ifs with e
    --> e : i = j  ⊢ (WE.B F) ((tE i) ((tE j) F)) = -(WE.B F) ((tE j) F) + ((WE.B F) F + (WE.B F) ((tE j) F))
    · rw [show tE i (tE j F) = F by ext; simp [tE_apply, e]]; /-> ⊢ (WE.B F) F = -(WE.B F) ((tE j) F) + ((WE.B F) F + (WE.B F) ((tE j) F)) -/ ring
    --> e : ¬i = j  ⊢ (WE.B F) ((tE i) ((tE j) F)) = -(WE.B F) ((tE j) F) + 0
    · rw [add_zero, ← map_neg]; congr 1
      --> ⊢ (tE i) ((tE j) F) = -(tE j) F
      simp only [← hF, map_sum, ← sum_neg_distrib]; refine sum_congr rfl fun k _ => ?_
      --> k : ι;  x✝ : k ∈ t  ⊢ (tE i) ((tE j) (tn (A k) (f k))) = -(tE j) (tn (A k) (f k))
      ext p; have := congrArg (·.1 (update p.1 j p.2)) (h k i hi j hj e)
      --> p : Cfg × Space
      --> this : ↑((pe (Equiv.swap i j)) (A k)) (update p.1 j p.2) = ↑(-A k) (update p.1 j p.2)
      --> ⊢ ↑((tE i) ((tE j) (tn (A k) (f k)))) p = ↑(-(tE j) (tn (A k) (f k))) p
      simp only [pe_apply, Submodule.coe_neg, Pi.neg_apply] at this
      --> this : ↑(A k) (update p.1 j p.2 ∘ ⇑(Equiv.swap i j)) = -↑(A k) (update p.1 j p.2)
      simp only [tE_apply, tn_apply, Submodule.coe_neg, Pi.neg_apply, Function.update_of_ne (Ne.symm e)]
      --> ⊢ ↑(A k) (update (update p.1 i p.2) j (p.1 i)) * (f k) (p.1 j) = -(↑(A k) (update p.1 j p.2) * (f k) (p.1 j))
      rw [← neg_mul, ← this]; congr 1; apply congrArg; funext l; simp only [Function.comp, Function.update_apply, Equiv.swap_apply_def]; /-> l : Fin 18  ⊢ (if l = j then p.1 i else if l = i then p.2 else p.1 l) = if (if l = i then j else if l = j then i else l) = j then p.2 else p.1 (if l = i then j else if l = j then i else l) -/ grind
  have e : WE.B (∑ i ∈ s, tE i F) (∑ i ∈ s, tE i F) = #s * WE.B F F + (1 - #s) * ∑ i ∈ s, WE.B F (tE i F) := by
    rw [map_sum, sum_congr rfl fun j hj => by rw [map_sum, LinearMap.sum_apply, sum_congr rfl (key j hj), sum_add_distrib, sum_ite_eq', if_pos hj]]
    --> ⊢ ∑ j ∈ s, (∑ x ∈ s, -(WE.B F) ((tE j) F) + ((WE.B F) F + (WE.B F) ((tE j) F))) = …
    simp [sum_add_distrib, ← mul_sum]; /-> ⊢ -(↑(#s) * ∑ i ∈ s, (WE.B F) ((tE i) F)) + (↑(#s) * (WE.B F) F + ∑ i ∈ s, (WE.B F) ((tE i) F)) = … -/ ring
  have := WE.ps.quad F (∑ i ∈ s, tE i F) 1
  --> this : 2 * 1 * (WE.B F) (∑ i ∈ s, (tE i) F) ≤ 1 ^ 2 * (WE.B F) F + (WE.B (∑ i ∈ s, (tE i) F)) (∑ i ∈ s, (tE i) F)
  rw [e, map_sum] at this
  --> this : 2 * 1 * ∑ x ∈ s, (WE.B F) ((tE x) F) ≤ 1 ^ 2 * (WE.B F) F + (↑(#s) * (WE.B F) F + (1 - ↑(#s)) * ∑ i ∈ s, (WE.B F) ((tE i) F))
  exact le_of_mul_le_mul_left (a := (#s : ℝ) + 1) (by linarith) (by positivity)
def spin (j : Fin 18) : Finset (Fin 18) := {i | i.val < 9 ↔ j.val < 9}
def Fer (A : V) : Prop := ∀ j, Anti (spin j) A
lemma Fer.smul {A} (h : Fer A) (t : ℝ) : Fer (t • A) := fun a b c d e f => by rw [map_smul, h a b c d e f, smul_neg]
lemma pauli2 {ι : Type*} (t : Finset ι) (f : ι → S) (A : ι → V) (h : ∀ k, Fer (A k)) :
    ∑ k ∈ t, ∑ l ∈ t, ∑ i, iv (A k) (eo (f l) (f k) i (A l)) ≤ 2 * ∑ k ∈ t, ∑ l ∈ t, ip (f k) (f l) * iv (A k) (A l) := by
  simp only [sum_comm (s := t) (t := (univ : Finset (Fin 18)))]
  --> ⊢ ∑ y, ∑ x ∈ t, ∑ x_1 ∈ t, (iv (A x)) ((eo (f x_1) (f x) y) (A x_1)) ≤ …
  rw [← sum_add_sum_compl (spin 0), show (spin 0)ᶜ = spin 9 by decide, two_mul]
  --> ⊢ ∑ i ∈ spin 0, ∑ x ∈ t, ∑ x_1 ∈ t, (iv (A x)) ((eo (f x_1) (f x) i) (A x_1)) + ∑ i ∈ spin 9, ∑ x ∈ t, ∑ x_1 ∈ t, (iv (A x)) ((eo (f x_1) (f x) i) (A x_1)) ≤ … + ∑ k ∈ t, ∑ l ∈ t, (ip (f k)) (f l) * (iv (A k)) (A l)
  exact add_le_add (pauli t _ f A fun k => h k _) (pauli t _ f A fun k => h k _)

def rk : S →ₗ[ℝ] S →ₗ[ℝ] OS := (LinearMap.smulRightₗ ∘ₗ ip).flip
@[simp] lemma rk_apply (f g k) : rk f g k = ip g k • f := rfl
attribute [irreducible] rk
/-- A one-electron operator and its adjoint, with their actions on each electron. -/
inductive Lf : OS → OS → OV → OV → Prop
  | rank (f g) : Lf (rk f g) (rk g f) (eo f g) (eo g f)
  | pot (g) : Lf (ml g) (ml g) (mo g) (mo g)
  | one : Lf 1 1 1 1
  | smul (t : ℝ) {a b A B} : Lf a b A B → Lf (t • a) (t • b) (t • A) (t • B)
  | add {a b A B c d C D} : Lf a b A B → Lf c d C D → Lf (a + c) (b + d) (A + C) (B + D)
  | mul {a b A B c d C D} : Lf a b A B → Lf c d C D → Lf (a * c) (d * b) (A * C) (D * B)
section Lf
variable {a b c d : OS} {A B C D : OV}
lemma Lf.zero : Lf 0 0 0 0 := by simpa using Lf.one.smul 0
lemma Lf.symm (h : Lf a b A B) : Lf b a B A := by
  induction h with
  --> f✝ g✝ : S  ⊢ Lf ((rk g✝) f✝) ((rk f✝) g✝) (eo g✝ f✝) (eo f✝ g✝)
  | rank => exact .rank _ _ | pot => exact .pot _ | one => exact .one | smul t _ h => exact h.smul t
  --> a✝¹ : Lf a✝² b✝ A✝ B✝;  a✝ : Lf c✝ d✝ C✝ D✝;  h : Lf b✝ a✝² B✝ A✝;  k : Lf d✝ c✝ D✝ C✝
  --> ⊢ Lf (b✝ + d✝) (a✝² + c✝) (B✝ + D✝) (A✝ + C✝)
  | add _ _ h k => exact h.add k | mul _ _ h k => exact k.mul h
lemma Lf.adj (h : Lf a b A B) (i) : ∀ u v, iv (A i u) v = iv u (B i v) := by
  induction h with
  --> f✝ g✝ : S  ⊢ ∀ (u v : ↥V), (iv ((eo f✝ g✝ i) u)) v = (iv u) ((eo g✝ f✝ i) v)
  | rank => exact eo_adj _ _ _
  --> g✝ : S  ⊢ ∀ (u v : ↥V), (iv ((mo g✝ i) u)) v = (iv u) ((mo g✝ i) v)
  | pot => intros; simp only [iv_def, mo_apply]; congr 1; ext; /-> u✝ v✝ : ↥V;  x✝ : Cfg  ⊢ g✝ (x✝ i) * ↑u✝ x✝ * ↑v✝ x✝ = ↑u✝ x✝ * (g✝ (x✝ i) * ↑v✝ x✝) -/ ring
  | _ => intros; simp [*]
lemma Lf.cov (h : Lf a b A B) (σ i) : ∀ u, pe σ (A i u) = A (σ i) (pe σ u) := by
  induction h with
  --> f✝ g✝ : S  ⊢ ∀ (u : ↥V), (pe σ) ((eo f✝ g✝ i) u) = (eo f✝ g✝ (σ i)) ((pe σ) u)
  | rank => exact pe_eo _ _ _ _
  --> g✝ : S  ⊢ ∀ (u : ↥V), (pe σ) ((mo g✝ i) u) = (mo g✝ (σ i)) ((pe σ) u)
  | pot => intros; ext; /-> u✝ : ↥V;  x✝ : Cfg  ⊢ ↑((pe σ) ((mo g✝ i) u✝)) x✝ = ↑((mo g✝ (σ i)) ((pe σ) u✝)) x✝ -/ simp [mo_apply, pe_apply]
  | _ => intros; simp [*]
lemma Lf.comm0 (h : Lf a b A B) (i) (X : Module.End ℝ V) (h1 : ∀ f g u, X (eo f g i u) = eo f g i (X u)) (h2 : ∀ g u, X (mo g i u) = mo g i (X u)) : ∀ u, X (A i u) = A i (X u) := by
  induction h <;> intros <;> simp [*]
lemma Lf.comm (h : Lf a b A B) (k : Lf c d C D) {i j} (e : i ≠ j) (u) : A i (C j u) = C j (A i u) :=
  k.comm0 j _ (fun _ _ u => (h.comm0 i _ (fun _ _ _ => eo_comm e.symm ..) (fun _ _ => eo_mo e.symm ..) u).symm)
    (fun _ u => (h.comm0 i _ (fun _ _ _ => (eo_mo e ..).symm) (fun _ _ => by ext; simp only [mo_apply]; ring) u).symm) u
lemma Lf.fer (h : Lf a b A B) {u} (k : Fer u) : Fer (∑ i, A i u) := fun s i hi j hj e => by
  --> ⊢ (pe (Equiv.swap i j)) (∑ i, (A i) u) = -∑ i, (A i) u
  simp only [map_sum, h.cov, k s i hi j hj e, map_neg, sum_neg_distrib, Equiv.sum_comp (Equiv.swap i j) fun i => A i u]
lemma Lf.slice (h : Lf a b A B) (i x) : ∀ (u : V) (f : S), (∀ y, u.1 (update x i y) = f y) → ∀ y, (A i u).1 (update x i y) = a f y := by
  induction h with intro u f e y
  --> f✝ g✝ : S;  u : ↥V;  f : S;  e : ∀ (y : Space), ↑u (update x i y) = f y;  y : Space
  --> ⊢ ↑((eo f✝ g✝ i) u) (update x i y) = (((rk f✝) g✝) f) y
  | rank => simp [eo_apply, cf, e, ip_def, mul_comm]
  --> g✝ : S;  u : ↥V;  f : S;  e : ∀ (y : Space), ↑u (update x i y) = f y;  y : Space
  --> ⊢ ↑((mo g✝ i) u) (update x i y) = ((ml g✝) f) y
  | pot => simp [mo_apply, e]
  --> u : ↥V;  f : S;  e : ∀ (y : Space), ↑u (update x i y) = f y;  y : Space
  --> ⊢ ↑((1 i) u) (update x i y) = (1 f) y
  | one => exact e y
  --> t : ℝ;  a✝ : Lf a✝¹ b✝ A✝ B✝
  --> h : ∀ (u : ↥V) (f : S), (∀ (y : Space), ↑u (update x i y) = f y) → ∀ (y : Space), ↑((A✝ i) u) (update x i y) = (a✝¹ f) y
  --> u : ↥V;  f : S;  e : ∀ (y : Space), ↑u (update x i y) = f y;  y : Space
  --> ⊢ ↑(((t • A✝) i) u) (update x i y) = ((t • a✝¹) f) y
  | smul t _ h => simp [h u f e]
  --> a✝¹ : Lf a✝² b✝ A✝ B✝;  a✝ : Lf c✝ d✝ C✝ D✝
  --> h : ∀ (u : ↥V) (f : S), (∀ (y : Space), ↑u (update x i y) = f y) → ∀ (y : Space), ↑((A✝ i) u) (update x i y) = (a✝² f) y
  --> k : ∀ (u : ↥V) (f : S), (∀ (y : Space), ↑u (update x i y) = f y) → ∀ (y : Space), ↑((C✝ i) u) (update x i y) = (c✝ f) y
  --> u : ↥V;  f : S;  e : ∀ (y : Space), ↑u (update x i y) = f y;  y : Space
  --> ⊢ ↑(((A✝ + C✝) i) u) (update x i y) = ((a✝² + c✝) f) y
  | add _ _ h k => simp [h u f e, k u f e]
  --> a✝¹ : Lf a✝² b✝ A✝ B✝;  a✝ : Lf c✝ d✝ C✝ D✝
  --> h : ∀ (u : ↥V) (f : S), (∀ (y : Space), ↑u (update x i y) = f y) → ∀ (y : Space), ↑((A✝ i) u) (update x i y) = (a✝² f) y
  --> k : ∀ (u : ↥V) (f : S), (∀ (y : Space), ↑u (update x i y) = f y) → ∀ (y : Space), ↑((C✝ i) u) (update x i y) = (c✝ f) y
  --> u : ↥V;  f : S;  e : ∀ (y : Space), ↑u (update x i y) = f y;  y : Space
  --> ⊢ ↑(((A✝ * C✝) i) u) (update x i y) = ((a✝² * c✝) f) y
  | mul _ _ h k => exact h _ _ (k u f e) y
def Ad (a b : OS) : Prop := ∃ A B, Lf a b A B
lemma Ad.rank (f g) : Ad (rk f g) (rk g f) := ⟨_, _, .rank f g⟩
lemma Ad.pot (g) : Ad (ml g) (ml g) := ⟨_, _, .pot g⟩
lemma Ad.one : Ad 1 1 := ⟨_, _, .one⟩
lemma Ad.smul (t : ℝ) : Ad a b → Ad (t • a) (t • b) | ⟨_, _, h⟩ => ⟨_, _, h.smul t⟩
lemma Ad.add : Ad a b → Ad c d → Ad (a + c) (b + d) | ⟨_, _, h⟩, ⟨_, _, k⟩ => ⟨_, _, h.add k⟩
lemma Ad.mul : Ad a b → Ad c d → Ad (a * c) (d * b) | ⟨_, _, h⟩, ⟨_, _, k⟩ => ⟨_, _, h.mul k⟩
lemma Ad.sum (n) {a b : ℕ → OS} (h : ∀ k, Ad (a k) (b k)) : Ad (∑ k ∈ range n, a k) (∑ k ∈ range n, b k) := by
  induction n with
  --> ⊢ Ad (∑ k ∈ range 0, a k) (∑ k ∈ range 0, b k)
  | zero => exact ⟨_, _, .zero⟩
  --> ih : Ad (∑ k ∈ range n, a k) (∑ k ∈ range n, b k)
  --> ⊢ Ad (∑ k ∈ range (n + 1), a k) (∑ k ∈ range (n + 1), b k)
  | succ n ih => simp only [sum_range_succ]; /-> ⊢ Ad (∑ k ∈ range n, a k + a n) (∑ k ∈ range n, b k + b n) -/ exact ih.add (h n)
lemma Lf.sum (n) {a b : ℕ → OS} {A B : ℕ → OV} (h : ∀ k, Lf (a k) (b k) (A k) (B k)) : Lf (∑ k ∈ range n, a k) (∑ k ∈ range n, b k) (∑ k ∈ range n, A k) (∑ k ∈ range n, B k) := by
  induction n with
  --> ⊢ Lf (∑ k ∈ range 0, a k) (∑ k ∈ range 0, b k) (∑ k ∈ range 0, A k) (∑ k ∈ range 0, B k)
  | zero => exact .zero
  --> ih : Lf (∑ k ∈ range n, a k) (∑ k ∈ range n, b k) (∑ k ∈ range n, A k) (∑ k ∈ range n, B k)
  --> ⊢ Lf (∑ k ∈ range (n + 1), a k) (∑ k ∈ range (n + 1), b k) (∑ k ∈ range (n + 1), A k) (∑ k ∈ range (n + 1), B k)
  | succ n ih => simp only [sum_range_succ]; /-> ⊢ Lf (∑ k ∈ range n, a k + a n) (∑ k ∈ range n, b k + b n) (∑ k ∈ range n, A k + A n) (∑ k ∈ range n, B k + B n) -/ exact ih.add (h n)
lemma section_ex {X Y : Type*} [AddCommGroup X] [Module ℝ X] [AddCommGroup Y] [Module ℝ Y] (P : Submodule ℝ (X × Y)) : ∃ L : X →ₗ[ℝ] Y, ∀ p ∈ P, (p.1, L p.1) ∈ P := by
  let f := LinearMap.fst ℝ X Y ∘ₗ P.subtype
  obtain ⟨g, hg⟩ := f.rangeRestrict.exists_rightInverse_of_surjective f.range_rangeRestrict
  --> g : ↥f.range →ₗ[ℝ] ↥P;  hg : f.rangeRestrict ∘ₗ g = LinearMap.id
  obtain ⟨k, rfl⟩ := g.exists_extend
  --> k : X →ₗ[ℝ] ↥P;  hg : f.rangeRestrict ∘ₗ k ∘ₗ f.range.subtype = LinearMap.id
  refine ⟨LinearMap.snd ℝ X Y ∘ₗ P.subtype ∘ₗ k, fun p hp => ?_⟩
  --> p : X × Y;  hp : p ∈ P  ⊢ (p.1, (LinearMap.snd ℝ X Y ∘ₗ P.subtype ∘ₗ k) p.1) ∈ P
  have : (k p.1).1.1 = p.1 := congrArg Subtype.val (LinearMap.congr_fun hg ⟨p.1, ⟨p, hp⟩, rfl⟩)
  convert (k p.1).2 using 1; /-> ⊢ (p.1, (LinearMap.snd ℝ X Y ∘ₗ P.subtype ∘ₗ k) p.1) = ↑(k p.1) -/ exact Prod.ext this.symm rfl
lemma lift_ex : ∃ L : OS →ₗ[ℝ] OV, ∀ {a b A B}, Lf a b A B → ∃ b B, Lf a b (L a) B := by
  obtain ⟨L, h⟩ := section_ex (X := OS) (Y := OV) ⟨⟨⟨{p | ∃ b B, Lf p.1 b p.2 B}, fun ⟨_, _, h⟩ ⟨_, _, k⟩ => ⟨_, _, h.add k⟩⟩, _, _, Lf.zero⟩, fun t _ ⟨_, _, h⟩ => ⟨_, _, h.smul t⟩⟩
  --> L : OS →ₗ[ℝ] OV
  --> h : ∀ p ∈ { carrier := {p | ∃ b B, Lf p.1 b p.2 B}, add_mem' := ⋯, zero_mem' := ⋯, smul_mem' := ⋯ }, (p.1, L p.1) ∈ { carrier := {p | ∃ b B, Lf p.1 b p.2 B}, add_mem' := ⋯, zero_mem' := ⋯, smul_mem' := ⋯ }
  exact ⟨L, fun k => h (_, _) ⟨_, _, k⟩⟩
def lft : OS →ₗ[ℝ] OV := lift_ex.choose

/-! ## One- and two-electron expectations -/
class State where
  ψ : Tst
  anti : ∀ i j : Fin 18, i ≠ j → (i.val < 9 ↔ j.val < 9) → ∀ x, ψ.f (x ∘ Equiv.swap i j) = -ψ.f x
  facts : Facts
end Lf
open State (ψ facts)
section St
variable [State] {a b c d : OS} {A B C D : OV}
def Ψ : V := ⟨ψ.f, ψ.c.measurable, by
  --> ⊢ ∃ C, ∀ (x : Cfg), |ψ.f x| ≤ C * wN x
  obtain ⟨C, h⟩ := (ψ.cs.mul_right (f' := fun x => ∏ i, (1 + ‖x i‖) ^ 4)).exists_bound_of_continuous (by fun_prop)
  --> C : ℝ;  h : ∀ (x : Cfg), ‖(ψ.f * fun x => ∏ i, (1 + ‖x i‖) ^ 4) x‖ ≤ C
  refine ⟨C, fun x => ?_⟩
  --> x : Cfg
  simp only [wN, w1, prod_inv_distrib]
  --> ⊢ |ψ.f x| ≤ C * (∏ x_1, (1 + ‖x x_1‖) ^ 4)⁻¹
  refine (le_mul_inv_iff₀ (by positivity)).2 (le_trans ?_ (h x))
  --> ⊢ |ψ.f x| * ∏ x_1, (1 + ‖x x_1‖) ^ 4 ≤ ‖(ψ.f * fun x => ∏ i, (1 + ‖x i‖) ^ 4) x‖
  rw [Pi.mul_apply, norm_mul]; /-> ⊢ |ψ.f x| * ∏ x_1, (1 + ‖x x_1‖) ^ 4 ≤ ‖ψ.f x‖ * ‖∏ i, (1 + ‖x i‖) ^ 4‖ -/ exact mul_le_mul_of_nonneg_left (le_abs_self _) (abs_nonneg _)⟩
lemma Ψ_apply (x) : Ψ.1 x = ψ.f x := rfl
attribute [irreducible] Ψ
lemma Ψ_fer : Fer Ψ := fun s i hi j hj e => by
  --> ⊢ (pe (Equiv.swap i j)) Ψ = -Ψ
  ext x; /-> x : Cfg  ⊢ ↑((pe (Equiv.swap i j)) Ψ) x = ↑(-Ψ) x -/ simpa [pe_apply, Ψ_apply] using State.anti i j e (by simp_all [spin]) x
def sl (i : Fin 18) (x : Cfg) : S := (ψ.cs.comp_isClosedEmbedding (isClosedEmbedding_update x i)).toSchwartzMap (ψ.sm.comp (contDiff_update _ x i))
lemma sl_apply (i x y) : sl i x y = ψ.f (update x i y) := rfl
lemma φ00 : ip (φ 0) (φ 0) = 1 := by simpa [dl] using facts.on 0 facts.f_orb.1 0 facts.f_orb.1
lemma fub {g : Cfg → ℝ} (h : Integrable g) (i) : HI (fun x : Cfg => φ 0 (x i) * φ 0 (x i) * ∫ y, g (update x i y)) (∫ x, g x) := by
  have a := (Tw_mp i).integrable_comp_of_integrable (h.mul_prod (int2 (φ 0) (φ 0)))
  --> a : Integrable ((fun z => g z.1 * ((φ 0) z.2 * (φ 0) z.2)) ∘ ⇑(Tw i)) volume
  refine HI.eq ⟨a.integral_prod_left, (integral_prod _ a).symm.trans (((Tw_mp i).integral_comp' _).trans (integral_prod_mul g fun y => φ 0 y * φ 0 y))⟩ (fun x => ?_) (by rw [← ip_def, φ00, mul_one])
  --> x : Cfg  ⊢ ∫ (y : Space), ((fun z => g z.1 * ((φ 0) z.2 * (φ 0) z.2)) ∘ ⇑(Tw i)) (x, y) = …
  simp only [Function.comp, Tw_apply, integral_mul_const]; /-> ⊢ (∫ (a : Space), g (update x i a)) * ((φ 0) (x i) * (φ 0) (x i)) = (φ 0) (x i) * (φ 0) (x i) * ∫ (a : Space), g (update x i a) -/ ring
def Rp (F : S → ℝ) (v : ℝ) : Prop := HI (fun x : Cfg => ∑ i, φ 0 (x i) * φ 0 (x i) * F (sl i x)) v
variable {F F' : S → ℝ} {u v : ℝ}
lemma Rp.add (h : Rp F u) (k : Rp F' v) : Rp (fun f => F f + F' f) (u + v) := (HI.add h k).eq (by simp [mul_add, sum_add_distrib]) rfl
lemma Rp.mul (h : Rp F u) (t : ℝ) : Rp (fun f => t * F f) (t * u) := (HI.mul h t).eq (by simp [mul_sum, mul_left_comm _ t]) rfl
lemma Rp.eq (h : Rp F u) (k : ∀ f, F f = F' f) (e : u = v) : Rp F' v := funext k ▸ e ▸ h
lemma Rp.sum (n : ℕ) {F : ℕ → S → ℝ} {v : ℕ → ℝ} (h : ∀ k, Rp (F k) (v k)) : Rp (fun f => ∑ k ∈ range n, F k f) (∑ k ∈ range n, v k) :=
  (HI.sum (range n) h).eq (fun x => by simp only [mul_sum]; exact sum_comm) rfl
lemma Rp.of {g : Fin 18 → Cfg → ℝ} (h : ∀ i, Integrable (g i)) (e : ∀ i x, ∫ y, g i (update x i y) = F (sl i x)) : Rp F (∑ i, ∫ x, g i x) :=
  (HI.sum univ fun i => fub (h i) i).eq (by simp [e]) rfl
lemma Lf.rp (h : Lf a b A B) (k : Lf c d C D) : Rp (fun f => ip (a f) (c f)) (∑ i, iv (A i Ψ) (C i Ψ)) := by
  simp only [iv_def]; refine .of (fun i => WNN.int2 _ _) fun i x => ?_
  --> i : Fin 18;  x : Fin 18 → Space
  --> ⊢ ∫ (y : Space), ↑((A i) Ψ) (update x i y) * ↑((C i) Ψ) (update x i y) = (ip (a (sl i x))) (c (sl i x))
  simp only [h.slice i x Ψ (sl i x) fun _ => Ψ_apply _, k.slice i x Ψ (sl i x) fun _ => Ψ_apply _, ip_def]
lemma rp_rk (g k) : Rp (fun f => ip g f * ip k f) (∑ i, iv Ψ (eo g k i Ψ)) := (Lf.one.rp (.rank g k)).eq (fun f => by simp [ipP.s f, mul_comm]) rfl
/-- The number `t` plus the expectation of the one-electron form `F` is nonnegative. -/
def Ge (t : ℝ) (F : S → ℝ) : Prop := ∃ F0 v, Rp F0 v ∧ (∀ f, F0 f ≤ F f) ∧ 0 ≤ t + v
lemma Rp.ge (h : Rp F v) (k : 0 ≤ u + v) : Ge u F := ⟨_, _, h, fun _ => le_rfl, k⟩
lemma Ge.mono : Ge u F → u ≤ v → (∀ f, F f ≤ F' f) → Ge v F' | ⟨_, _, a, b, c⟩, d, e => ⟨_, _, a, fun f => (b f).trans (e f), by linarith⟩
lemma Ge.add : Ge u F → Ge v F' → Ge (u + v) fun f => F f + F' f | ⟨_, _, a, b, c⟩, ⟨_, _, d, e, f⟩ => ⟨_, _, a.add d, fun f => add_le_add (b f) (e f), by linarith⟩
lemma Ge.mul (h : 0 ≤ v) : Ge u F → Ge (v * u) fun f => v * F f | ⟨_, _, a, b, c⟩ => ⟨_, _, a.mul v, fun f => mul_le_mul_of_nonneg_left (b f) h, by nlinarith⟩
lemma Ge.sum {n} {F : ℕ → S → ℝ} {v : ℕ → ℝ} (h : ∀ k < n, Ge (v k) (F k)) : Ge (∑ k ∈ range n, v k) (fun f => ∑ k ∈ range n, F k f) := by
  induction n with
  --> h : ∀ k < 0, Ge (v k) (F k)  ⊢ Ge (∑ k ∈ range 0, v k) fun f => ∑ k ∈ range 0, F k f
  | zero => exact Rp.ge (v := 0) (by simp [Rp, HI]) (by simp)
  --> ih : (∀ k < n, Ge (v k) (F k)) → Ge (∑ k ∈ range n, v k) fun f => ∑ k ∈ range n, F k f
  --> h : ∀ k < n + 1, Ge (v k) (F k)  ⊢ Ge (∑ k ∈ range (n + 1), v k) fun f => ∑ k ∈ range (n + 1), F k f
  | succ n ih => simp only [sum_range_succ]; /-> ⊢ Ge (∑ k ∈ range n, v k + v n) fun f => ∑ k ∈ range n, F k f + F n f -/ exact (ih fun k _ => h k (by omega)).add (h n (by omega))
lemma Ge.fin : Ge u F → Rp F v → 0 ≤ u + v
  | ⟨_, _, a, b, c⟩, d => by linarith [HI.le a d fun x => sum_le_sum fun i _ => mul_le_mul_of_nonneg_left (b _) (mul_self_nonneg _)]
def nrm : ℝ := iv Ψ Ψ
def tw0 (A C : OV) : ℝ := ∑ i, ∑ j ∈ univ.erase i, iv Ψ (A i (C j Ψ))
lemma tw0_comm (h : Lf a b A B) (k : Lf c d C D) : tw0 A C = tw0 C A := by
  rw [tw0, sum_comm' (t' := univ) (s' := fun j => univ.erase j) (by simp [eq_comm])]
  --> ⊢ ∑ y, ∑ x ∈ univ.erase y, (iv Ψ) ((A x) ((C y) Ψ)) = tw0 C A
  exact sum_congr rfl fun j _ => sum_congr rfl fun i e => by rw [h.comm k (ne_of_mem_erase e)]
lemma tw0_congr {d' C' D'} (h : Lf a b A B) (k : Lf c d C D) (l : Lf c d' C' D') : tw0 A C = tw0 A C' := by
  have z := k.add (l.smul (-1))
  --> z : Lf (c + -1 • c) (d + -1 • d') (C + -1 • C') (D + -1 • D')
  have e : ∑ j, iv ((C + (-1 : ℝ) • C') j Ψ) ((C + (-1 : ℝ) • C') j Ψ) = 0 := by rw [← (z.rp z).2]; /-> ⊢ ∫ (x : Cfg), (fun x => ∑ i, (φ 0) (x i) * (φ 0) (x i) * (fun f => (ip ((c + -1 • c) f)) ((c + -1 • c) f)) (sl i x)) x = 0 -/ simp
  refine sum_congr rfl fun i _ => sum_congr rfl fun j _ => ?_
  --> i : Fin 18;  x✝¹ : i ∈ univ;  j : Fin 18;  x✝ : j ∈ univ.erase i
  --> ⊢ (iv Ψ) ((A i) ((C j) Ψ)) = (iv Ψ) ((A i) ((C' j) Ψ))
  have := disc (ivP.quad (B i Ψ) ((C + (-1 : ℝ) • C') j Ψ))
  --> this : (iv ((B i) Ψ)) (((C + -1 • C') j) Ψ) ^ 2 ≤ (iv ((B i) Ψ)) ((B i) Ψ) * (iv (((C + -1 • C') j) Ψ)) (((C + -1 • C') j) Ψ)
  rw [(sum_eq_zero_iff_of_nonneg fun _ _ => ivP.p _).1 e j (mem_univ _), h.symm.adj] at this
  --> this : (iv Ψ) ((A i) (((C + -1 • C') j) Ψ)) ^ 2 ≤ (iv ((B i) Ψ)) ((B i) Ψ) * 0
  simpa [add_neg_eq_zero] using this
def tw : OS →ₗ[ℝ] OS →ₗ[ℝ] ℝ := LinearMap.mk₂ ℝ (fun a c => tw0 (lft a) (lft c))
  (by simp [tw0, sum_add_distrib, -sum_erase_eq_sub]) (by simp [tw0, mul_sum, -sum_erase_eq_sub]) (by simp [tw0, sum_add_distrib, -sum_erase_eq_sub]) (by simp [tw0, mul_sum, -sum_erase_eq_sub])
lemma tw_eq (h : Lf a b A B) (k : Lf c d C D) : tw a c = tw0 A C := by
  obtain ⟨_, _, h'⟩ := lift_ex.choose_spec h; obtain ⟨_, _, k'⟩ := lift_ex.choose_spec k
  --> h' : Lf a w✝³ (lift_ex.choose a) w✝²;  k' : Lf c w✝¹ (lift_ex.choose c) w✝
  rw [tw0_comm h k, tw0_congr k h h', tw0_comm k h', tw0_congr h' k k']; /-> ⊢ (tw a) c = tw0 (lift_ex.choose a) (lift_ex.choose c) -/ rfl
attribute [irreducible] tw
lemma tw_comm : Ad a b → Ad c d → tw a c = tw c a | ⟨_, _, h⟩, ⟨_, _, k⟩ => by rw [tw_eq h k, tw_eq k h, tw0_comm h k]
lemma Lf.gram (h : Lf a b A B) (k : Lf c d C D) : iv (∑ i, A i Ψ) (∑ i, C i Ψ) = tw b c + ∑ i, iv (A i Ψ) (C i Ψ) := by
  rw [tw_eq h.symm k, map_sum iv, LinearMap.sum_apply]; /-> ⊢ ∑ d, (iv ((A d) Ψ)) (∑ i, (C i) Ψ) = tw0 B C + ∑ i, (iv ((A i) Ψ)) ((C i) Ψ) -/ simp [tw0, h.adj]
lemma condG {n Y} (hY : psd (n + 1) Y) {a b : ℕ → OS} (h : ∀ k, Ad (a k) (b k)) :
    Ge (Y n n * nrm + ∑ k ∈ range n, ∑ l ∈ range n, Y k l * tw (b k) (a l))
      fun f => ∑ k ∈ range n, (Y n k + Y k n) * ip f (a k f) + ∑ k ∈ range n, ∑ l ∈ range n, Y k l * ip (a k f) (a l f) := by
  choose A B h using h
  --> A B : ℕ → OV;  h : ∀ (k : ℕ), Lf (a k) (b k) (A k) (B k)
  refine ((Rp.sum n fun k => (Lf.one.rp (h k)).mul _).add (.sum n fun k => .sum n fun l => ((h k).rp (h l)).mul _)).ge ?_
  --> ⊢ 0 ≤ Y n n * nrm + … + (∑ k ∈ range n, (Y n k + Y k n) * ∑ i, (iv ((1 i) Ψ)) ((A k i) Ψ) + ∑ k ∈ range n, ∑ k_1 ∈ range n, Y k k_1 * ∑ i, (iv ((A k i) Ψ)) ((A k_1 i) Ψ))
  have := ivP.dot hY fun k => if k ∈ range n then ∑ i, A k i Ψ else Ψ
  --> this : 0 ≤ ∑ i ∈ range (n + 1), ∑ j ∈ range (n + 1), Y i j * (iv (if i ∈ range n then ∑ i_1, (A i i_1) Ψ else Ψ)) (if j ∈ range n then ∑ i, (A j i) Ψ else Ψ)
  simp +contextual only [sum_range_succ, if_true, notMem_range_self, if_false, (h _).gram (h _), ivP.s (∑ _, _) Ψ] at this
  --> this : 0 ≤ ∑ x ∈ range n, (∑ x_1 ∈ range n, Y x x_1 * ((tw (b x)) (a x_1) + ∑ i, (iv ((A x i) Ψ)) ((A x_1 i) Ψ)) + Y x n * (iv Ψ) (∑ i, (A x i) Ψ)) + (∑ x ∈ range n, Y n x * (iv Ψ) (∑ i, (A x i) Ψ) + Y n n * (iv Ψ) Ψ)
  simp only [map_sum, mul_add, add_mul, sum_add_distrib, nrm, Pi.one_apply, Module.End.one_apply] at this ⊢
  --> this : 0 ≤ ∑ x ∈ range n, ∑ x_1 ∈ range n, Y x x_1 * (tw (b x)) (a x_1) + ∑ x ∈ range n, ∑ x_1 ∈ range n, Y x x_1 * ∑ i, (iv ((A x i) Ψ)) ((A x_1 i) Ψ) + ∑ x ∈ range n, Y x n * ∑ x_1, (iv Ψ) ((A x x_1) Ψ) + (∑ x ∈ range n, Y n x * ∑ x_1, (iv Ψ) ((A x x_1) Ψ) + Y n n * (iv Ψ) Ψ)
  --> ⊢ 0 ≤ Y n n * (iv Ψ) Ψ + … + (∑ x ∈ range n, Y n x * ∑ x_1, (iv Ψ) ((A x x_1) Ψ) + ∑ x ∈ range n, Y x n * ∑ x_1, (iv Ψ) ((A x x_1) Ψ) + …)
  linarith
def S4 (n : ℕ) (f : ℕ → ℕ → ℕ → ℕ → ℝ) : ℝ := ∑ p ∈ range n, ∑ q ∈ range n, ∑ r ∈ range n, ∑ s ∈ range n, f p q r s
lemma s12 (n f) : S4 n f = S4 n fun p q r s => f q p r s := sum_comm
lemma s23 (n f) : S4 n f = S4 n fun p q r s => f p r q s := scongr fun _ _ => sum_comm
lemma s34 (n f) : S4 n f = S4 n fun p q r s => f p q s r := scongr fun _ _ => scongr fun _ _ => sum_comm
lemma S4_congr {n} {f g : ℕ → ℕ → ℕ → ℕ → ℝ} (h : ∀ p < n, ∀ q < n, ∀ r < n, ∀ s < n, f p q r s = g p q r s) : S4 n f = S4 n g :=
  scongr fun _ a => scongr fun _ b => scongr fun _ c => scongr fun _ d => h _ a _ b _ c _ d
lemma S4_pair (n) (f : ℕ → ℕ → ℕ → ℕ → ℝ) : ∑ i ∈ range (n * n), ∑ j ∈ range (n * n), f (i / n) (j / n) (i % n) (j % n) = S4 n f := by
  rw [s23]; simp only [sum_pair]; /-> ⊢ ∑ p ∈ range n, ∑ q ∈ range n, ∑ p_1 ∈ range n, ∑ q_1 ∈ range n, f ((n * p + q) / n) ((n * p_1 + q_1) / n) ((n * p + q) % n) ((n * p_1 + q_1) % n) = S4 n fun p q r s => f p r q s -/ exact S4_congr fun _ _ _ b _ _ _ d => by simp only [pdiv b, pdiv d, pmod b, pmod d]
lemma condD {n} {Y : ℕ → ℕ → ℕ → ℕ → ℝ} (hY : psd (n * n) fun i j => Y (i / n) (j / n) (i % n) (j % n) + Y (i % n) (j % n) (i / n) (j / n))
    {a b : ℕ → OS} (h : ∀ k, Ad (a k) (b k)) : 0 ≤ S4 n fun p q r s => Y p q r s * tw (b p * a q) (b r * a s) := by
  choose A B h using h
  --> A B : ℕ → OV;  h : ∀ (k : ℕ), Lf (a k) (b k) (A k) (B k)
  have k (p q) := (h p).symm.mul (h q)
  --> k : ∀ (p q : ℕ), Lf (b p * a q) (b q * a p) (B p * A q) (B q * A p)
  have : 0 ≤ S4 n fun p q r s => (Y p q r s + Y r s p q) * tw (b p * a q) (b r * a s) := by
    rw [← S4_pair]; simp only [tw_eq (k _ _) (k _ _), tw0, mul_sum, sum_comm (s := range _) (α := Fin 18)]
    --> ⊢ 0 ≤ ∑ x, ∑ y ∈ univ.erase x, ∑ x_1 ∈ range (n * n), ∑ x_2 ∈ range (n * n), (Y (x_1 / n) (x_2 / n) (x_1 % n) (x_2 % n) + Y (x_1 % n) (x_2 % n) (x_1 / n) (x_2 / n)) * (iv Ψ) (((B (x_1 / n) * A (x_2 / n)) x) (((B (x_1 % n) * A (x_2 % n)) y) Ψ))
    refine sum_nonneg fun i _ => sum_nonneg fun j e => (ivP.dot hY fun k => A (k / n) i (A (k % n) j Ψ)).trans_eq (scongr fun _ _ => scongr fun _ _ => ?_)
    --> i : Fin 18;  x✝⁴ : i ∈ univ;  j : Fin 18;  e : j ∈ univ.erase i;  x✝² : x✝³ < n * n;  x✝ : x✝¹ < n * n
    --> ⊢ (Y (x✝³ / n) (x✝¹ / n) (x✝³ % n) (x✝¹ % n) + Y (x✝³ % n) (x✝¹ % n) (x✝³ / n) (x✝¹ / n)) * (iv ((A (x✝³ / n) i) ((A (x✝³ % n) j) Ψ))) ((A (x✝¹ / n) i) ((A (x✝¹ % n) j) Ψ)) = (Y (x✝³ / n) (x✝¹ / n) (x✝³ % n) (x✝¹ % n) + Y (x✝³ % n) (x✝¹ % n) (x✝³ / n) (x✝¹ / n)) * (iv Ψ) (((B (x✝³ / n) * A (x✝¹ / n)) i) (((B (x✝³ % n) * A (x✝¹ % n)) j) Ψ))
    have e := ne_of_mem_erase e
    --> e : j ≠ i
    rw [(h _).adj, (h _).adj, (h _).symm.comm (h _).symm e, (h _).symm.comm (h _) e]; /-> ⊢ … * (iv Ψ) ((B (x✝³ / n) i) ((A (x✝¹ / n) i) ((B (x✝³ % n) j) ((A (x✝¹ % n) j) Ψ)))) = … -/ rfl
  have e : (S4 n fun p q r s => Y r s p q * tw (b p * a q) (b r * a s)) = S4 n fun p q r s => Y p q r s * tw (b p * a q) (b r * a s) := by
    rw [s23, s12, s34, s23]; /-> ⊢ (S4 n fun p q r s => Y p q r s * (tw (b r * a s)) (b p * a q)) = … -/ exact S4_congr fun _ _ _ _ _ _ _ _ => by rw [tw_comm ⟨_, _, k _ _⟩ ⟨_, _, k _ _⟩]
  simp only [S4, add_mul, sum_add_distrib] at *; linarith
lemma pauli_mat {Φ} (h : Fer Φ) (n) (u : ℕ → S) : psd n fun k l => 2 * ip (u k) (u l) * iv Φ Φ - ∑ i, iv Φ (eo (u l) (u k) i Φ) := fun x => by
  refine (sub_nonneg.2 (pauli2 (range n) u (fun k => x k • Φ) fun k => h.smul _)).trans_eq ?_
  --> ⊢ 2 * ∑ k ∈ range n, ∑ l ∈ range n, (ip (u k)) (u l) * (iv (x k • Φ)) (x l • Φ) - ∑ k ∈ range n, ∑ l ∈ range n, ∑ i, (iv (x k • Φ)) ((eo (u l) (u k) i) (x l • Φ)) = …
  simp only [mul_sum (range n), ← sum_sub_distrib]; refine scongr fun _ _ => scongr fun _ _ => ?_
  --> x✝² : x✝³ < n;  x✝ : x✝¹ < n
  --> ⊢ 2 * ((ip (u x✝³)) (u x✝¹) * (iv (x x✝³ • Φ)) (x x✝¹ • Φ)) - ∑ i, (iv (x x✝³ • Φ)) ((eo (u x✝¹) (u x✝³) i) (x x✝¹ • Φ)) = x x✝³ * (2 * (ip (u x✝³)) (u x✝¹) * (iv Φ) Φ - ∑ i, (iv Φ) ((eo (u x✝¹) (u x✝³) i) Φ)) * x x✝¹
  simp only [map_smul, LinearMap.smul_apply, smul_eq_mul, ← mul_sum]; /-> ⊢ 2 * ((ip (u x✝³)) (u x✝¹) * (x x✝¹ * (x x✝³ * (iv Φ) Φ))) - x x✝¹ * (x x✝³ * …) = x x✝³ * (2 * (ip (u x✝³)) (u x✝¹) * (iv Φ) Φ - ∑ i, (iv Φ) ((eo (u x✝¹) (u x✝³) i) Φ)) * x x✝¹ -/ ring
lemma condP (g : S) : Ge (2 * ip g g * nrm) fun f => -1 * (ip g f * ip g f) :=
  ((rp_rk g g).mul _).ge (by simpa [nrm] using pauli_mat Ψ_fer 1 (fun _ => g) fun _ => 1)
lemma cs_fin {X h c : ℝ} (a : ∀ t, 2 * t * X ≤ t ^ 2 * h + c * X) (b : 0 ≤ c) : X ≤ c * h := by
  rcases b.eq_or_lt with rfl | b
  --> a : ∀ (t : ℝ), 2 * t * X ≤ t ^ 2 * h + 0 * X;  b : 0 ≤ 0  ⊢ X ≤ 0 * h
  · have := disc a; simp at this; /-> this : X = 0 -/ simp [this]
  --> b : 0 < c
  · exact le_of_mul_le_mul_left (by linarith [a c]) b
/-- The norm of a sum of excitations is bounded by the number of particles. -/
lemma condU (n) (u y : ℕ → S) (h : Ad c d) : Ge (-tw (d * ∑ k ∈ range n, rk (y k) (u k)) ((∑ k ∈ range n, rk (u k) (y k)) * c))
    fun f => (2 * ∑ k ∈ range n, ∑ l ∈ range n, ip (u k) (u l) * ip (y k) (y l)) * ip (c f) (c f) + -1 * ip (((∑ k ∈ range n, rk (u k) (y k)) * c) f) (((∑ k ∈ range n, rk (u k) (y k)) * c) f) := by
  obtain ⟨C, D, h⟩ := h
  --> C D : OV;  h : Lf c d C D
  have k := Lf.sum n fun k => .rank (u k) (y k)
  --> k : Lf (∑ k ∈ range n, (rk (u k)) (y k)) (∑ k ∈ range n, (rk (y k)) (u k)) (∑ k ∈ range n, eo (u k) (y k)) (∑ k ∈ range n, eo (y k) (u k))
  have l := k.mul h
  --> l : Lf ((∑ k ∈ range n, (rk (u k)) (y k)) * c) (d * ∑ k ∈ range n, (rk (y k)) (u k)) ((∑ k ∈ range n, eo (u k) (y k)) * C) (D * ∑ k ∈ range n, eo (y k) (u k))
  refine (((h.rp h).mul _).add ((l.rp l).mul _)).ge ?_
  --> ⊢ 0 ≤ -… + (… * ∑ i, (iv ((C i) Ψ)) ((C i) Ψ) + -1 * ∑ i, (iv ((((∑ k ∈ range n, eo (u k) (y k)) * C) i) Ψ)) ((((∑ k ∈ range n, eo (u k) (y k)) * C) i) Ψ))
  have g := l.gram l; have fe := l.fer Ψ_fer
  --> g : (iv (∑ i, (((∑ k ∈ range n, eo (u k) (y k)) * C) i) Ψ)) (∑ i, (((∑ k ∈ range n, eo (u k) (y k)) * C) i) Ψ) = (tw (d * ∑ k ∈ range n, (rk (y k)) (u k))) ((∑ k ∈ range n, (rk (u k)) (y k)) * c) + ∑ i, (iv ((((∑ k ∈ range n, eo (u k) (y k)) * C) i) Ψ)) ((((∑ k ∈ range n, eo (u k) (y k)) * C) i) Ψ)
  --> fe : Fer (∑ i, (((∑ k ∈ range n, eo (u k) (y k)) * C) i) Ψ)
  generalize hΦ : ∑ i, ((∑ k ∈ range n, eo (u k) (y k)) * C) i Ψ = Φ at g fe
  --> Φ : ↥V;  hΦ : ∑ i, (((∑ k ∈ range n, eo (u k) (y k)) * C) i) Ψ = Φ
  --> g : (iv Φ) Φ = (tw (d * ∑ k ∈ range n, (rk (y k)) (u k))) ((∑ k ∈ range n, (rk (u k)) (y k)) * c) + ∑ i, (iv ((((∑ k ∈ range n, eo (u k) (y k)) * C) i) Ψ)) ((((∑ k ∈ range n, eo (u k) (y k)) * C) i) Ψ)
  --> fe : Fer Φ
  suffices iv Φ Φ ≤ (2 * ∑ k ∈ range n, ∑ l ∈ range n, ip (u k) (u l) * ip (y k) (y l)) * ∑ i, iv (C i Ψ) (C i Ψ) by linarith
  refine cs_fin (fun t => ?_) (mul_nonneg zero_le_two (ipP.dot (ipP.gram n u) y))
  --> t : ℝ  ⊢ 2 * t * (iv Φ) Φ ≤ t ^ 2 * ∑ i, (iv ((C i) Ψ)) ((C i) Ψ) + … * (iv Φ) Φ
  have p := ipP.dot (pauli_mat fe n u) y
  --> p : 0 ≤ ∑ i ∈ range n, ∑ j ∈ range n, (2 * (ip (u i)) (u j) * (iv Φ) Φ - ∑ i_1, (iv Φ) ((eo (u j) (u i) i_1) Φ)) * (ip (y i)) (y j)
  have q := sum_le_sum fun i (_ : i ∈ univ) => ivP.quad (C i Ψ) ((∑ k ∈ range n, eo (y k) (u k)) i Φ) t
  --> q : ∑ i, 2 * t * (iv ((C i) Ψ)) (((∑ k ∈ range n, eo (y k) (u k)) i) Φ) ≤ ∑ i, (t ^ 2 * (iv ((C i) Ψ)) ((C i) Ψ) + (iv (((∑ k ∈ range n, eo (y k) (u k)) i) Φ)) (((∑ k ∈ range n, eo (y k) (u k)) i) Φ))
  rw [sum_add_distrib, ← mul_sum, ← mul_sum] at q
  --> q : 2 * t * ∑ i, … ≤ t ^ 2 * ∑ i, (iv ((C i) Ψ)) ((C i) Ψ) + ∑ x, (iv (((∑ k ∈ range n, eo (y k) (u k)) x) Φ)) (((∑ k ∈ range n, eo (y k) (u k)) x) Φ)
  refine le_trans (le_of_eq ?_) (q.trans (add_le_add le_rfl ?_))
  --> ⊢ 2 * t * (iv Φ) Φ = 2 * t * ∑ i, (iv ((C i) Ψ)) (((∑ k ∈ range n, eo (y k) (u k)) i) Φ)
  · nth_rw 1 [← hΦ]; rw [map_sum, LinearMap.sum_apply]; simp only [← k.adj]; /-> ⊢ 2 * t * ∑ d, (iv ((((∑ k ∈ range n, eo (u k) (y k)) * C) d) Ψ)) Φ = 2 * t * ∑ x, (iv (((∑ k ∈ range n, eo (u k) (y k)) x) ((C x) Ψ))) Φ -/ rfl
  --> ⊢ ∑ x, (iv (((∑ k ∈ range n, eo (y k) (u k)) x) Φ)) (((∑ k ∈ range n, eo (y k) (u k)) x) Φ) ≤ …
  · simp only [k.symm.adj]
    --> ⊢ ∑ x, (iv Φ) (((∑ k ∈ range n, eo (u k) (y k)) x) …) ≤ …
    simp only [Finset.sum_apply, LinearMap.sum_apply, map_sum, eo_eo, map_smul, sum_comm (t := range _) (γ := Fin 18), ← smul_sum]
    --> ⊢ ∑ x ∈ range n, ∑ x_1 ∈ range n, (ip (y x_1)) (y x) • ∑ x_2, (iv Φ) ((eo (u x_1) (u x) x_2) Φ) ≤ …
    refine sub_nonneg.1 (p.trans_eq ?_)
    --> ⊢ ∑ i ∈ range n, ∑ j ∈ range n, (2 * (ip (u i)) (u j) * (iv Φ) Φ - ∑ i_1, (iv Φ) ((eo (u j) (u i) i_1) Φ)) * (ip (y i)) (y j) = … - ∑ x ∈ range n, ∑ x_1 ∈ range n, (ip (y x_1)) (y x) • ∑ x_2, (iv Φ) ((eo (u x_1) (u x) x_2) Φ)
    simp only [mul_sum (range n), sum_mul (range n), ← sum_sub_distrib]
    --> ⊢ … = ∑ x ∈ range n, ∑ x_1 ∈ range n, (2 * ((ip (u x)) (u x_1) * (ip (y x)) (y x_1)) * (iv Φ) Φ - …)
    exact scongr fun k _ => scongr fun l _ => by rw [ipP.s (y l), smul_eq_mul]; /-> k : ℕ;  x✝¹ : k < n;  l : ℕ;  x✝ : l < n  ⊢ (2 * (ip (u k)) (u l) * (iv Φ) Φ - ∑ i, (iv Φ) ((eo (u l) (u k) i) Φ)) * (ip (y k)) (y l) = 2 * ((ip (u k)) (u l) * (ip (y k)) (y l)) * (iv Φ) Φ - (ip (y k)) (y l) * ∑ x, (iv Φ) ((eo (u l) (u k) x) Φ) -/ ring
/-- It is also bounded by the number of holes. -/
lemma condH (n) (u q : ℕ → S) (h : ∀ k, ip (u k) (q k) = 0) :
    Ge ((2 * ∑ k ∈ range n, ip (q k) (q k)) * (2 * ∑ k ∈ range n, ip (u k) (u k)) * nrm - tw (∑ k ∈ range n, rk (q k) (u k)) (∑ k ∈ range n, rk (u k) (q k)))
    fun f => -(2 * ∑ k ∈ range n, ip (q k) (q k)) * ∑ k ∈ range n, ip (u k) f * ip (u k) f + -1 * ip ((∑ k ∈ range n, rk (u k) (q k)) f) ((∑ k ∈ range n, rk (u k) (q k)) f) := by
  have l := Lf.sum n fun k => .rank (u k) (q k)
  --> l : Lf (∑ k ∈ range n, (rk (u k)) (q k)) (∑ k ∈ range n, (rk (q k)) (u k)) (∑ k ∈ range n, eo (u k) (q k)) (∑ k ∈ range n, eo (q k) (u k))
  refine (((Rp.sum n fun k => rp_rk _ _).mul _).add ((l.rp l).mul _)).ge ?_
  --> ⊢ 0 ≤ … - … + (… * ∑ k ∈ range n, ∑ i, (iv Ψ) ((eo (u k) (u k) i) Ψ) + -1 * ∑ i, (iv (((∑ k ∈ range n, eo (u k) (q k)) i) Ψ)) (((∑ k ∈ range n, eo (u k) (q k)) i) Ψ))
  have g := l.gram l; have fe := l.fer Ψ_fer
  --> g : (iv (∑ i, ((∑ k ∈ range n, eo (u k) (q k)) i) Ψ)) (∑ i, ((∑ k ∈ range n, eo (u k) (q k)) i) Ψ) = (tw (∑ k ∈ range n, (rk (q k)) (u k))) (∑ k ∈ range n, (rk (u k)) (q k)) + ∑ i, (iv (((∑ k ∈ range n, eo (u k) (q k)) i) Ψ)) (((∑ k ∈ range n, eo (u k) (q k)) i) Ψ)
  --> fe : Fer (∑ i, ((∑ k ∈ range n, eo (u k) (q k)) i) Ψ)
  generalize hΦ : ∑ i, (∑ k ∈ range n, eo (u k) (q k)) i Ψ = Φ at g fe
  --> Φ : ↥V;  hΦ : ∑ i, ((∑ k ∈ range n, eo (u k) (q k)) i) Ψ = Φ
  --> g : (iv Φ) Φ = (tw (∑ k ∈ range n, (rk (q k)) (u k))) (∑ k ∈ range n, (rk (u k)) (q k)) + ∑ i, (iv (((∑ k ∈ range n, eo (u k) (q k)) i) Ψ)) (((∑ k ∈ range n, eo (u k) (q k)) i) Ψ)
  --> fe : Fer Φ
  suffices iv Φ Φ ≤ (2 * ∑ k ∈ range n, ip (q k) (q k)) * ((2 * ∑ k ∈ range n, ip (u k) (u k)) * nrm - ∑ k ∈ range n, ∑ i, iv Ψ (eo (u k) (u k) i Ψ)) by linarith
  refine cs_fin (fun t => ?_) (mul_nonneg zero_le_two (snn fun _ _ => ipP.p _))
  --> t : ℝ  ⊢ 2 * t * (iv Φ) Φ ≤ t ^ 2 * … + (2 * ∑ k ∈ range n, (ip (q k)) (q k)) * (iv Φ) Φ
  nth_rw 2 [← hΦ]
  --> ⊢ 2 * t * (iv Φ) (∑ i, ((∑ k ∈ range n, eo (u k) (q k)) i) Ψ) ≤ …
  simp only [Finset.sum_apply, LinearMap.sum_apply, map_sum]; rw [sum_comm]
  --> ⊢ 2 * t * ∑ y ∈ range n, ∑ x, (iv Φ) ((eo (u y) (q y) x) Ψ) ≤ …
  simp only [mul_sum (range n), sum_mul (range n), ← sum_sub_distrib, ← sum_add_distrib]
  --> ⊢ ∑ i ∈ range n, 2 * t * ∑ x, (iv Φ) ((eo (u i) (q i) x) Ψ) ≤ ∑ x ∈ range n, (t ^ 2 * (2 * (ip (u x)) (u x) * nrm - ∑ i, (iv Ψ) ((eo (u x) (u x) i) Ψ)) + 2 * (ip (q x)) (q x) * (iv Φ) Φ)
  refine sle fun k _ => ?_
  --> k : ℕ;  x✝ : k < n
  --> ⊢ 2 * t * ∑ x, (iv Φ) ((eo (u k) (q k) x) Ψ) ≤ t ^ 2 * (2 * (ip (u k)) (u k) * nrm - ∑ i, (iv Ψ) ((eo (u k) (u k) i) Ψ)) + 2 * (ip (q k)) (q k) * (iv Φ) Φ
  have p := pauli2 univ ![q k, u k] ![Φ, t • Ψ] (Fin.forall_fin_two.2 ⟨fe, Ψ_fer.smul t⟩)
  --> p : ∑ k_1, ∑ l, ∑ i, (iv (![Φ, t • Ψ] k_1)) ((eo (![q k, u k] l) (![q k, u k] k_1) i) (![Φ, t • Ψ] l)) ≤ 2 * ∑ k_1, ∑ l, (ip (![q k, u k] k_1)) (![q k, u k] l) * (iv (![Φ, t • Ψ] k_1)) (![Φ, t • Ψ] l)
  have e (i) : iv Ψ (eo (q k) (u k) i Φ) = iv Φ (eo (u k) (q k) i Ψ) := by rw [ivP.s, eo_adj]
  have z : 0 ≤ ∑ i, iv Φ (eo (q k) (q k) i Φ) := sum_nonneg fun i _ => by simpa [eo_adj, eo_eo, φ00] using ivP.p (eo (φ 0) (q k) i Φ)
  simp [e, h, ipP.s (q k) (u k), ← mul_sum] at p
  --> p : ∑ x, (iv Φ) ((eo (q k) (q k) x) Φ) + t * ∑ i, (iv Φ) ((eo (u k) (q k) i) Ψ) + (t * ∑ i, (iv Φ) ((eo (u k) (q k) i) Ψ) + t * (t * ∑ i, (iv Ψ) ((eo (u k) (u k) i) Ψ))) ≤ 2 * ((ip (q k)) (q k) * (iv Φ) Φ + (ip (u k)) (u k) * (t * (t * (iv Ψ) Ψ)))
  rw [nrm]; /-> ⊢ … ≤ t ^ 2 * (2 * (ip (u k)) (u k) * (iv Ψ) Ψ - ∑ i, (iv Ψ) ((eo (u k) (u k) i) Ψ)) + 2 * (ip (q k)) (q k) * (iv Φ) Φ -/ linarith
/-- The triplet part of the G condition. -/
lemma condT (n) (u y : ℕ → S) : Ge (-∑ k ∈ range n, ∑ l ∈ range n, (2 * tw (rk (y k) (y l)) (rk (u l) (u k)) + tw (rk (y k) (u k)) (rk (u l) (y l))))
    fun f => 3 * ∑ k ∈ range n, ∑ l ∈ range n, ip (u k) (u l) * (ip (y k) f * ip (y l) f) := by
  refine ((Rp.sum n fun k => .sum n fun l => (rp_rk _ _).mul _).mul 3).ge ?_
  --> ⊢ 0 ≤ -… + 3 * ∑ k ∈ range n, ∑ k_1 ∈ range n, (ip (u k)) (u k_1) * ∑ i, (iv Ψ) ((eo (y k) (y k_1) i) Ψ)
  obtain ⟨Z, hZ⟩ : ∃ Z : Fin 18 → V, ∀ i j, ∑ k ∈ range n, ∑ l ∈ range n, iv Ψ (eo (y k) (u k) i (eo (u l) (y l) j Ψ)) = iv (Z i) (Z j) :=
    ⟨fun i => ∑ k ∈ range n, eo (u k) (y k) i Ψ, fun i j => by rw [map_sum iv, LinearMap.sum_apply]; /-> i j : Fin 18  ⊢ ∑ k ∈ range n, ∑ l ∈ range n, (iv Ψ) ((eo (y k) (u k) i) ((eo (u l) (y l) j) Ψ)) = ∑ d ∈ range n, (iv ((eo (u d) (y d) i) Ψ)) ((fun i => ∑ k ∈ range n, (eo (u k) (y k) i) Ψ) j) -/ simp only [map_sum, eo_adj]⟩
  obtain ⟨X, hX⟩ : ∃ X : Fin 18 → Fin 18 → ℝ, ∀ i j, ∑ k ∈ range n, ∑ l ∈ range n, iv Ψ (eo (y k) (y l) i (eo (u l) (u k) j Ψ)) = X i j := ⟨_, fun _ _ => rfl⟩
  have hD (i) := hZ i i
  --> hD : ∀ (i : Fin 18), ∑ k ∈ range n, ∑ l ∈ range n, (iv Ψ) ((eo (y k) (u k) i) ((eo (u l) (y l) i) Ψ)) = (iv (Z i)) (Z i)
  simp only [eo_eo, map_smul, smul_eq_mul] at hD
  --> hD : ∀ (i : Fin 18), ∑ x ∈ range n, ∑ x_1 ∈ range n, (ip (u x)) (u x_1) * (iv Ψ) ((eo (y x) (y x_1) i) Ψ) = (iv (Z i)) (Z i)
  simp only [tw_eq (.rank _ _) (.rank _ _), tw0, sum_add_distrib, ← mul_sum _ _ (2 : ℝ)]
  --> ⊢ 0 ≤ -(2 * ∑ i ∈ range n, ∑ i_1 ∈ range n, ∑ i_2, ∑ j ∈ univ.erase i_2, (iv Ψ) ((eo (y i) (y i_1) i_2) ((eo (u i_1) (u i) j) Ψ)) + ∑ x ∈ range n, ∑ x_1 ∈ range n, ∑ i, ∑ j ∈ univ.erase i, (iv Ψ) ((eo (y x) (u x) i) ((eo (u x_1) (y x_1) j) Ψ))) + …
  simp only [mul_sum _ _ (ip _ _), sum_comm (s := range _) (α := Fin 18), hZ, hX, hD]
  --> ⊢ 0 ≤ -(2 * ∑ x, ∑ x_1 ∈ univ.erase x, X x x_1 + ∑ x, ∑ x_1 ∈ univ.erase x, (iv (Z x)) (Z x_1)) + 3 * ∑ x, (iv (Z x)) (Z x)
  have ms (i) : i ∈ spin i := by simp [spin]
  have same (i j) (h : j ∈ (spin i).erase i) : X i j = -iv (Z i) (Z j) := by
    simp only [← hX, ← hZ, ← sum_neg_distrib, ← map_neg]; refine scongr fun k _ => scongr fun l _ => ?_
    --> k : ℕ;  x✝¹ : k < n;  l : ℕ;  x✝ : l < n
    --> ⊢ (iv Ψ) ((eo (y k) (y l) i) ((eo (u l) (u k) j) Ψ)) = (iv Ψ) ((eo (y k) (u k) i) ((eo (u l) (y l) j) (-Ψ)))
    have e := ne_of_mem_erase h
    --> e : j ≠ i
    rw [← Ψ_fer i j (mem_of_mem_erase h) i (ms i) e, eo_comm e.symm]; congr 1; ext x
    --> x : Cfg
    --> ⊢ ↑((eo (u l) (u k) j) ((eo (y k) (y l) i) Ψ)) x = ↑((eo (y k) (u k) i) ((eo (u l) (y l) j) ((pe (Equiv.swap j i)) Ψ))) x
    simp only [eo_apply, cf, pe_apply, Function.update_of_ne e, Function.update_of_ne e.symm, ← integral_const_mul]
    --> ⊢ ∫ (a : Space) (a_1 : Space), (u l) (x j) * ((u k) a * ((y k) (x i) * ((y l) a_1 * ↑Ψ (update (update x j a) i a_1)))) = ∫ (a : Space) (a_1 : Space), (y k) (x i) * ((u k) a * ((u l) (x j) * ((y l) a_1 * ↑Ψ (update (update x i a) j a_1 ∘ ⇑(Equiv.swap j i)))))
    congr 1; ext a; congr 1; ext b
    --> a b : Space
    --> ⊢ (u l) (x j) * ((u k) a * ((y k) (x i) * ((y l) b * ↑Ψ (update (update x j a) i b)))) = (y k) (x i) * ((u k) a * ((u l) (x j) * ((y l) b * ↑Ψ (update (update x i a) j b ∘ ⇑(Equiv.swap j i)))))
    rw [show update (update x i a) j b ∘ Equiv.swap j i = update (update x j a) i b by
      funext l; simp only [Function.comp, Function.update_apply, Equiv.swap_apply_def]; clear * - e; /-> l : Fin 18  ⊢ (if (if l = j then i else if l = i then j else l) = j then b else if (if l = j then i else if l = i then j else l) = i then a else x (if l = j then i else if l = i then j else l)) = if l = i then b else if l = j then a else x l -/ grind]
    --> ⊢ … = (y k) (x i) * ((u k) a * ((u l) (x j) * ((y l) b * ↑Ψ (update (update x j a) i b))))
    ring
  have opp (i) : ∑ j ∈ (spin i)ᶜ, X i j ≤ iv (Z i) (Z i) := by
    have ne (j) (h : j ∈ (spin i)ᶜ) : j ≠ i := by rintro rfl; /-> h : j ∈ (spin j)ᶜ  ⊢ False -/ simp [ms] at h
    refine le_trans (le_of_eq (sum_congr rfl fun j hj => ?_)) ((pauli (range n) (spin i)ᶜ u (fun k => eo (φ 0) (y k) i Ψ) fun k a ha b hb e => ?_).trans_eq ?_)
    --> j : Fin 18;  hj : j ∈ (spin i)ᶜ
    --> ⊢ X i j = ∑ k ∈ range n, ∑ l ∈ range n, (iv ((eo (φ 0) (y k) i) Ψ)) ((eo (u l) (u k) j) ((eo (φ 0) (y l) i) Ψ))
    · simp only [← hX, eo_adj, eo_comm (ne j hj), eo_eo, φ00, one_smul]
    --> k : ℕ;  a : Fin 18;  ha : a ∈ (spin i)ᶜ;  b : Fin 18;  hb : b ∈ (spin i)ᶜ;  e : a ≠ b
    --> ⊢ (pe (Equiv.swap a b)) ((eo (φ 0) (y k) i) Ψ) = -(eo (φ 0) (y k) i) Ψ
    · rw [pe_eo, Equiv.swap_apply_of_ne_of_ne (ne a ha).symm (ne b hb).symm, Ψ_fer a a (ms a) b (by simp [spin] at ha hb ⊢; omega) e, map_neg]
    --> ⊢ ∑ k ∈ range n, ∑ l ∈ range n, (ip (u k)) (u l) * (iv ((eo (φ 0) (y k) i) Ψ)) ((eo (φ 0) (y l) i) Ψ) = (iv (Z i)) (Z i)
    · simp only [← hD, eo_adj, eo_eo, φ00, one_smul]
  have tot : 0 ≤ ∑ i, (∑ j ∈ spin i, iv (Z i) (Z j) - ∑ j ∈ (spin i)ᶜ, iv (Z i) (Z j)) := by
    refine (ivP.p (∑ i : Fin 18, if i.val < 9 then Z i else -Z i)).trans_eq ?_
    --> ⊢ (iv (∑ i, if ↑i < 9 then Z i else -Z i)) (∑ i, if ↑i < 9 then Z i else -Z i) = …
    rw [map_sum iv, LinearMap.sum_apply]; refine sum_congr rfl fun i _ => ?_
    --> i : Fin 18;  x✝ : i ∈ univ
    --> ⊢ (iv (if ↑i < 9 then Z i else -Z i)) (∑ i, if ↑i < 9 then Z i else -Z i) = ∑ j ∈ spin i, (iv (Z i)) (Z j) - ∑ j ∈ (spin i)ᶜ, (iv (Z i)) (Z j)
    rw [spin, compl_filter, sum_filter, sum_filter, ← sum_sub_distrib, map_sum]; refine sum_congr rfl fun j _ => ?_
    --> j : Fin 18;  x✝ : j ∈ univ
    --> ⊢ (iv (if ↑i < 9 then Z i else -Z i)) (if ↑j < 9 then Z j else -Z j) = (if ↑j < 9 ↔ ↑i < 9 then (iv (Z i)) (Z j) else 0) - if ¬(↑j < 9 ↔ ↑i < 9) then (iv (Z i)) (Z j) else 0
    by_cases a : i.val < 9 <;> by_cases b : j.val < 9 <;> simp [a, b]
  rw [mul_sum, mul_sum, ← sum_add_distrib, ← sum_neg_distrib, ← sum_add_distrib]
  --> ⊢ 0 ≤ ∑ x, (-(2 * ∑ x_1 ∈ univ.erase x, X x x_1 + …) + 3 * (iv (Z x)) (Z x))
  refine tot.trans (sum_le_sum fun i _ => ?_)
  --> i : Fin 18;  x✝ : i ∈ univ
  --> ⊢ ∑ j ∈ spin i, (iv (Z i)) (Z j) - ∑ j ∈ (spin i)ᶜ, (iv (Z i)) (Z j) ≤ -(2 * ∑ x ∈ univ.erase i, X i x + ∑ x ∈ univ.erase i, (iv (Z i)) (Z x)) + 3 * (iv (Z i)) (Z i)
  have := sum_congr rfl (same i)
  --> this : ((spin i).erase i).sum (X i) = ∑ x ∈ (spin i).erase i, -(iv (Z i)) (Z x)
  simp only [sum_erase_eq_sub (ms i), sum_erase_eq_sub (mem_univ i), sum_neg_distrib, ← sum_add_sum_compl (spin i)] at this ⊢
  --> this : ∑ x ∈ spin i, X i x - X i i = -∑ x ∈ spin i, (iv (Z i)) (Z x) - -(iv (Z i)) (Z i)
  --> ⊢ … ≤ -(2 * (∑ x ∈ spin i, X i x + ∑ x ∈ (spin i)ᶜ, X i x - X i i) + (∑ j ∈ spin i, (iv (Z i)) (Z j) + ∑ j ∈ (spin i)ᶜ, (iv (Z i)) (Z j) - (iv (Z i)) (Z i))) + 3 * (iv (Z i)) (Z i)
  linarith [opp i]
end St

/-! ## The inequality of one window -/
open State (ψ facts)
lemma Ad.adj {a b} (h : Ad a b) : ∀ f g, ip (a f) g = ip f (b g) := by
  obtain ⟨_, _, h⟩ := h
  --> w✝¹ w✝ : OV;  h : Lf a b w✝¹ w✝
  induction h with
  --> f✝ g✝ : S  ⊢ ∀ (f g : S), (ip (((rk f✝) g✝) f)) g = (ip f) (((rk g✝) f✝) g)
  | rank => intro f g; /-> f g : S -/ simp [ipP.s f, mul_comm]
  --> g✝ : S  ⊢ ∀ (f g : S), (ip ((ml g✝) f)) g = (ip f) ((ml g✝) g)
  | pot => exact ip_ml _
  | _ => intros; simp [*]
lemma Ad.symm {a b} : Ad a b → Ad b a | ⟨_, _, h⟩ => ⟨_, _, h.symm⟩
def Pw (l : ℕ → ℝ) : OS := ∑ p ∈ range m, l p • rk (φ p) (φ p)
lemma Pw_apply (l f) : Pw l f = lin m (fun p => l p * ip (φ p) f) φ := by simp [Pw, lin, mul_smul]
lemma Pw_ad (l) : Ad (Pw l) (Pw l) := .sum _ fun _ => .smul _ (.rank _ _)
def Qo : OS := 1 + (-1 : ℝ) • Pw 1
lemma Qo_ad : Ad Qo Qo := Ad.one.add ((Pw_ad _).smul _)
lemma Qo_apply (f) : Qo f = Qf f := by simp [Qo, Qf, Pw_apply, sub_eq_add_neg]
def Pb (w a : ℕ) : OS := if a = 2 then Qo else Pw fun p => dl (bk w p) a
lemma Pb2 (w) : Pb w 2 = Qo := rfl
lemma Pb_lt (w) {a} (h : a < 2) (f) : Pb w a f = lin m (fun p => dl (bk w p) a * ip (φ p) f) φ := by rw [Pb, if_neg h.ne, Pw_apply]
lemma Pb_ad (w a) : Ad (Pb w a) (Pb w a) := by unfold Pb; split_ifs; /-> h✝ : a = 2  ⊢ Ad Qo Qo -/ exacts [Qo_ad, Pw_ad _]
lemma bk01 (w p) : bk w p = 0 ∨ bk w p = 1 := by unfold bk bc; /-> ⊢ (if cl p ≤ wty w then 0 else 1) = 0 ∨ (if cl p ≤ wty w then 0 else 1) = 1 -/ split_ifs <;> simp
lemma Pb_sum (w f) : Pb w 0 f + Pb w 1 f + Pb w 2 f = f := by
  rw [Pb2, Qo_apply, Qf, Pb_lt w zero_lt_two, Pb_lt w one_lt_two]; refine Eq.trans (congrArg (· + _) ?_) (add_sub_cancel _ f)
  --> ⊢ lin m (fun p => dl (bk w p) 0 * (ip (φ p)) f) φ + lin m (fun p => dl (bk w p) 1 * (ip (φ p)) f) φ = lin m (fun p => (ip (φ p)) f) φ
  simp only [lin, ← sum_add_distrib]; /-> ⊢ ∑ x ∈ range m, ((dl (bk w x) 0 * (ip (φ x)) f) • φ x + (dl (bk w x) 1 * (ip (φ x)) f) • φ x) = ∑ x ∈ range m, (ip (φ x)) f • φ x -/ exact scongr fun p _ => by rcases bk01 w p with h | h <;> simp [h, dl]
attribute [irreducible] Pb Qo
def ob (w a b : ℕ) : OS := Pb w a * ml (VGa w) * Pb w b
lemma ob_apply (w a b f) : ob w a b f = Pb w a (ml (VGa w) (Pb w b f)) := rfl
lemma ob_ad (w a b) : Ad (ob w a b) (ob w b a) := ((Pb_ad _ _).mul (.pot _)).mul (Pb_ad _ _)
def mu1 (v : S) (w a b : ℕ) (f : S) : ℝ := ip (ml v (Pb w a f)) (Pb w b f)
def Mo (w y a b : ℕ) (f : S) : ℝ := ip (ob w y a f) (ob w y b f)
def No (w a : ℕ) (f : S) : ℝ := ip (Pb w a f) (Pb w a f)
def qg (w p : ℕ) : S := Qo (ml (VGa w) (φ p))
def locS (g : S) (y : ℕ → ℝ) (f : S) : ℝ := y 0 * ip (ml g (Qf f)) (Qf f) + 2 * ∑ p ∈ range m, ip (φ p) f * (y (cl p) * ip (ml g (φ p)) (Qf f))
lemma PS.bessel2 {B : S →ₗ[ℝ] S →ₗ[ℝ] ℝ} (h : PS B) {n l : ℕ} {k : ℝ} (hk : 0 < k) {v : ℕ → S} (hv : psd n fun i j => k * dl i j - B (v i) (v j)) {Y} (hY : psd l Y) (f : ℕ → S) :
    0 ≤ ∑ a ∈ range l, ∑ b ∈ range l, Y a b * (k * B (f a) (f b) - ∑ i ∈ range n, B (v i) (f a) * B (v i) (f b)) := by
  have : PS (k • B - ∑ i ∈ range n, (B (v i)).smulRight (B (v i))) := ⟨fun a b => by simp [h.s a b, mul_comm], fun f => by simpa using h.bessel hk hv f⟩
  simpa using this.dot hY f
lemma tri_comm (a b) : tri a b = tri b a := by simp [tri, max_comm, min_comm]
lemma sum2 {M : Type*} [AddCommMonoid M] (f : ℕ → M) : ∑ i ∈ range 2, f i = f 0 + f 1 := by simp [sum_range_succ]
lemma sum3 (f : ℕ → ℝ) : ∑ i ∈ range 3, f i = f 0 + f 1 + f 2 := by simp [sum_range_succ]
lemma Facts.coef (F : Facts) {n p} (h : n ≤ nP) (hp : p < n) (c) : ip (φ p) (lin n c φ) = c p := by
  rw [lin_r, scongr fun i hi => by rw [F.orth (hp.trans_le h) (hi.trans_le h)], sum_dl' hp]
lemma Facts.norm (F : Facts) {n} (h : n ≤ nP) (c) : ip (lin n c φ) (lin n c φ) = ∑ p ∈ range n, c p * c p := by
  rw [lin_l]; /-> ⊢ ∑ i ∈ range n, c i * (ip (φ i)) (lin n c φ) = ∑ p ∈ range n, c p * c p -/ exact scongr fun p hp => by rw [F.coef h hp]
lemma qf_fac (n l) (u : ℕ → ℕ → ℝ) (f) : ∑ k ∈ range l, ip (lin n (u k) φ) f * ip (lin n (u k) φ) f = qf n (fun p q => ∑ k ∈ range l, u k p * u k q) f := by
  simp only [lin_l, sum_mul_sum]; simp only [qf, sum_mul]; rw [sum_comm]; refine scongr fun _ _ => ?_
  --> x✝ : x✝¹ < n
  --> ⊢ ∑ x ∈ range l, ∑ j ∈ range n, u x x✝¹ * (ip (φ x✝¹)) f * (u x j * (ip (φ j)) f) = ∑ x ∈ range n, ∑ i ∈ range l, u i x✝¹ * u i x * ((ip (φ x✝¹)) f * (ip (φ x)) f)
  rw [sum_comm]; /-> ⊢ ∑ y ∈ range n, ∑ x ∈ range l, u x x✝¹ * (ip (φ x✝¹)) f * (u x y * (ip (φ y)) f) = … -/ exact scongr fun _ _ => scongr fun _ _ => by ring
lemma qf_add (n) (A B : ℕ → ℕ → ℝ) (f) : qf n (fun p q => A p q + B p q) f = qf n A f + qf n B f := by simp only [qf, add_mul, sum_add_distrib]
lemma qf_sub (n) (A B : ℕ → ℕ → ℝ) (f) : qf n (fun p q => A p q - B p q) f = qf n A f - qf n B f := by simp only [qf, sub_mul, sum_sub_distrib]
lemma qf_mul (n) (t : ℝ) (A : ℕ → ℕ → ℝ) (f) : qf n (fun p q => t * A p q) f = t * qf n A f := by simp only [qf, mul_assoc, mul_sum]
lemma qf_sum (n l) (A : ℕ → ℕ → ℕ → ℝ) (f) : qf n (fun p q => ∑ k ∈ range l, A k p q) f = ∑ k ∈ range l, qf n (A k) f := by
  simp only [qf, sum_mul, sum_comm (s := range l)]
section Win
variable [State] {w : ℕ}
lemma cQ {p} (h : p < m) (f) : ip (φ p) (Qo f) = 0 := by rw [Qo_apply, Qf, map_sub, facts.coef facts.mP h, sub_self]
lemma QQ (f) : Qo (Qo f) = Qo f := by
  rw [Qo_apply (Qo f), Qf, lin, sum_eq_zero fun p hp => by rw [cQ (mem_range.1 hp), zero_smul], sub_zero]
lemma ipQ (f g) : ip (Qo f) (Qo g) = ip f g - ∑ p ∈ range m, ip (φ p) f * ip (φ p) g := by
  rw [← Qo_ad.adj, QQ, Qo_apply, Qf, map_sub, LinearMap.sub_apply, lin_l]
lemma PbPb (w) {a b} (ha : a < 2) (hb : b < 3) (f) : Pb w a (Pb w b f) = dl a b • Pb w a f := by
  simp only [Pb_lt w ha, lin, smul_sum, smul_smul]; refine scongr fun p hp => ?_; congr 1
  --> p : ℕ;  hp : p < m
  --> ⊢ dl (bk w p) a * (ip (φ p)) ((Pb w b) f) = dl a b * (dl (bk w p) a * (ip (φ p)) f)
  by_cases e : b = 2
  --> e : b = 2
  · simp [e, Pb2, cQ hp, dl, ha.ne]
  --> e : ¬b = 2
  · rw [Pb_lt w (by omega), facts.coef facts.mP hp]; simp only [dl_eq]; /-> ⊢ (if bk w p = a then 1 else 0) * ((if bk w p = b then 1 else 0) * (ip (φ p)) f) = (if a = b then 1 else 0) * ((if bk w p = a then 1 else 0) * (ip (φ p)) f) -/ grind
lemma Pb_orth (w) {a b} (ha : a < 3) (hb : b < 3) (f g) : ip (Pb w a f) (Pb w b g) = dl a b * ip f (Pb w a g) := by
  by_cases e : a < 2
  --> e : a < 2
  · rw [(Pb_ad _ _).adj, PbPb w e hb]; /-> ⊢ (ip f) (dl a b • (Pb w a) g) = dl a b * (ip f) ((Pb w a) g) -/ simp
  --> e : ¬a < 2
  obtain rfl : a = 2 := by omega
  --> ⊢ (ip ((Pb w 2) f)) ((Pb w b) g) = dl 2 b * (ip f) ((Pb w 2) g)
  by_cases e : b < 2
  --> e : b < 2
  · rw [← (Pb_ad _ _).adj, PbPb w e ha]; /-> ⊢ (ip (dl b 2 • (Pb w b) f)) g = dl 2 b * (ip f) ((Pb w 2) g) -/ simp [dl, e.ne, e.ne']
  --> e : ¬b < 2
  obtain rfl : b = 2 := by omega
  --> ⊢ (ip ((Pb w 2) f)) ((Pb w 2) g) = dl 2 2 * (ip f) ((Pb w 2) g)
  simp [Pb2, Qo_ad.adj, QQ, dl]
lemma ipPb (w) {a} (ha : a < 2) (f g) : ip (Pb w a f) (Pb w a g) = ∑ p ∈ range m, dl (bk w p) a * ip (φ p) f * ip (φ p) g := by
  rw [Pb_orth w (by omega) (by omega), ← (Pb_ad _ _).adj, Pb_lt w ha, lin_l, dl_eq, if_pos rfl, one_mul]
lemma ob_ob (w) {a e} (ha : a < 3) (he : e < 3) (b c f) : ip (ob w a b f) (ob w e c f) = dl a e * Mo w a b c f := by
  simp [Mo, ob_apply, Pb_orth w ha he, Pb_orth w ha ha, dl]
lemma ip_ob (w a b f) : ip f (ob w a b f) = mu1 (VGa w) w a b f := by rw [mu1, ip_ml, (Pb_ad _ _).adj, ob_apply]
lemma ka_pos (hw : w < nW) : 0 < ka (ws w) := (facts.f_ker.2.1 _ (facts.f_lat w hw).1).1
lemma win_apply (hw : w < nW) (x) : VGa w x = exp (-(2 * ka (ws w)) * ‖x - pt (VZ w)‖ ^ 2) := by
  have := ka_pos hw; /-> this : 0 < ka (ws w) -/ rw [VGa, VA, if_pos hw, gau_norm (by positivity)]
lemma win_sqrt (hw : w < nW) : ∃ h, ∀ f, ml (VGa w) f = ml h (ml h f) :=
  ⟨gau (ka (ws w)) (VZ w), fun f => by ext x; simp only [ml_apply, win_apply hw, gau_norm (ka_pos hw), ← mul_assoc, ← exp_add]; congr 2; /-> x : Space  ⊢ -(2 * ka (ws w)) * ‖x - pt (VZ w)‖ ^ 2 = -ka (ws w) * ‖x - pt (VZ w)‖ ^ 2 + -ka (ws w) * ‖x - pt (VZ w)‖ ^ 2 -/ ring⟩
lemma win_sq (hw : w < nW) (f g) : ip (ml (VGa (nW + w)) f) g = ip (ml (VGa w) f) (ml (VGa w) g) := by
  have := ka_pos hw
  --> this : 0 < ka (ws w)
  have e : VGa (nW + w) = gau (4 * ka (ws w)) (VZ w) := by unfold VGa VA VZ; simp [hw]
  simp only [ip_def]; congr 1; ext x
  --> x : Space  ⊢ ((ml (VGa (nW + w))) f) x * g x = ((ml (VGa w)) f) x * ((ml (VGa w)) g) x
  simp only [ml_apply, e, win_apply hw, gau_norm (mul_pos four_pos this)]; rw [mul_mul_mul_comm, ← exp_add]; /-> ⊢ rexp (-(4 * ka (ws w)) * ‖x - pt (VZ w)‖ ^ 2) * f x * g x = rexp (-(2 * ka (ws w)) * ‖x - pt (VZ w)‖ ^ 2 + -(2 * ka (ws w)) * ‖x - pt (VZ w)‖ ^ 2) * (f x * g x) -/ ring_nf
lemma gm1 (hw : w < nW) {p q} (hp : p < m) (hq : q < m) : gm w p q = ip (ml (VGa w) (φ p)) (φ q) := facts.gm_eq (by unfold nV; omega) hp hq
lemma gm2 (hw : w < nW) {p q} (hp : p < m) (hq : q < m) : gm (nW + w) p q = ip (ml (VGa (nW + w)) (φ p)) (φ q) := facts.gm_eq (by unfold nV; omega) hp hq
lemma sm_eq (hw : w < nW) {p q} (hp : p < m) (hq : q < m) : sm w p q = ip (qg w p) (qg w q) := by
  rw [sm, qg, qg, ipQ, gm2 hw hp hq, win_sq hw]; congr 1
  --> ⊢ ∑ r ∈ range m, gm w p r * gm w r q = ∑ p_1 ∈ range m, (ip (φ p_1)) ((ml (VGa w)) (φ p)) * (ip (φ p_1)) ((ml (VGa w)) (φ q))
  exact scongr fun r hr => by rw [gm1 hw hp hr, gm1 hw hr hq, ipP.s, ip_ml]
lemma Ge.pt {F : S → ℝ} {t} (h0 : 0 ≤ t) (h : ∀ f, 0 ≤ F f) : Ge t F := ⟨fun _ => 0, 0, by simp [Rp, HI], h, by simpa⟩
lemma sel_sum (w j f g) : ∑ y ∈ range 2, sel j y * ip (Pb w y f) (Pb w y g) = ∑ p ∈ range m, (sel j (bk w p) * ip (φ p) f) * (sel j (bk w p) * ip (φ p) g) := by
  simp only [sum2, ipPb w zero_lt_two, ipPb w one_lt_two, mul_sum, ← sum_add_distrib]
  --> ⊢ ∑ x ∈ range m, (sel j 0 * (dl (bk w x) 0 * (ip (φ x)) f * (ip (φ x)) g) + sel j 1 * (dl (bk w x) 1 * (ip (φ x)) f * (ip (φ x)) g)) = …
  refine scongr fun p _ => ?_
  --> p : ℕ;  x✝ : p < m
  --> ⊢ sel j 0 * (dl (bk w p) 0 * (ip (φ p)) f * (ip (φ p)) g) + sel j 1 * (dl (bk w p) 1 * (ip (φ p)) f * (ip (φ p)) g) = …
  rw [mul_mul_mul_comm, show ∀ y, sel j y * sel j y = sel j y from fun y => by unfold sel; /-> y : ℕ  ⊢ ↑(if y < 2 ∧ (j = y ∨ j = 2) then 1 else 0) * ↑(if y < 2 ∧ (j = y ∨ j = 2) then 1 else 0) = ↑(if y < 2 ∧ (j = y ∨ j = 2) then 1 else 0) -/ split_ifs <;> simp]
  --> ⊢ … = sel j (bk w p) * ((ip (φ p)) f * (ip (φ p)) g)
  rcases bk01 w p with h | h <;> simp [h, dl]
lemma wK (hw : w < nW) (j) (hj : j < 3) (f) : 0 ≤ ∑ a ∈ range 3, ∑ b ∈ range 3, YK w j a b * (kap w j * mu1 (VGa w) w a b f - ∑ y ∈ range 2, sel j y * Mo w y a b f) := by
  obtain ⟨-, a, -, b, -, c, -⟩ := (facts.f_win w hw).2.2.1 j hj
  --> a : psd 3 fun a b => YK w j a b;  b : 0 < kap w j
  --> c : psd m fun p q => kap w j * dl p q - sel j (bk w p) * sel j (bk w q) * gm w p q
  obtain ⟨h, e⟩ := win_sqrt hw
  --> h : S;  e : ∀ (f : S), (ml (VGa w)) f = (ml h) ((ml h) f)
  have P : PS (ip ∘ₗ ml (VGa w)) := ⟨ml_sym _, fun f => by rw [LinearMap.comp_apply, e, ip_ml]; /-> ⊢ 0 ≤ (ip ((ml h) f)) ((ml h) f) -/ exact ipP.p _⟩
  simpa [Mo, ob_apply, sel_sum, mu1, ip_ml] using P.bessel2 b (v := fun p => sel j (bk w p) • φ p) (psd_congr c fun p hp q hq => by simp [gm1 hw hp hq]; ring) a (Pb w · f)
lemma wS (hw : w < nW) (j) (hj : j < 3) (f) : 0 ≤ YS w j * (smx w j * No w 2 f - ∑ y ∈ range 2, sel j y * Mo w y 2 2 f) := by
  obtain ⟨-, -, a, -, b, -, c⟩ := (facts.f_win w hw).2.2.1 j hj
  --> a : 0 ≤ YS w j;  b : 0 < smx w j
  --> c : psd m fun p q => smx w j * dl p q - sel j (bk w p) * sel j (bk w q) * sm w p q
  apply mul_nonneg a
  --> ⊢ 0 ≤ smx w j * No w 2 f - ∑ y ∈ range 2, sel j y * Mo w y 2 2 f
  simpa [Mo, No, ob_apply, sel_sum, qg, Qo_ad.adj, QQ, Pb2, ip_ml] using ipP.bessel b (v := fun p => sel j (bk w p) • qg w p) (psd_congr c fun p hp q hq => by simp [sm_eq hw hp hq]; ring) (Qo f)
lemma wM (hw : w < nW) (y) (hy : y < 3) (f) : 0 ≤ ∑ a ∈ range 3, ∑ b ∈ range 3, YM w y a b * Mo w y a b f + ∑ a ∈ range 3, YB w y a * mu1 (VGa w) w y a f + YB w y 3 * No w y f := by
  refine (ipP.dot ((facts.f_win w hw).2.2.1 y hy).1 fun a => if a = 3 then Pb w y f else ob w y a f).trans_eq ?_
  --> ⊢ ∑ i ∈ range 4, ∑ j ∈ range 4, YM w y i j * (ip (if i = 3 then (Pb w y) f else (ob w y i) f)) (if j = 3 then (Pb w y) f else (ob w y j) f) = …
  have e (a) : ip (Pb w y f) (ob w y a f) = mu1 (VGa w) w y a f := by rw [← ip_ob, ob_apply, Pb_orth w hy hy]; /-> ⊢ dl y y * (ip f) ((Pb w y) ((ml (VGa w)) ((Pb w a) f))) = (ip f) ((Pb w y) ((ml (VGa w)) ((Pb w a) f))) -/ simp [dl]
  have e1 (a) : YM w y 3 a = YB w y a := by simp [YM]
  have e2 (a) (h : a ≠ 3) : YM w y a 3 = 0 := by simp [YM, h]
  simp [sum_range_succ, e, e1, e2, Mo, No]; ring
lemma Ge.psd2 {Y t : ℕ → ℕ → ℝ} {F : ℕ → ℕ → S → ℝ} (hY : psd 2 Y) (s : Y 1 0 = Y 0 1)
    (h : ∀ x : ℕ → ℝ, Ge (∑ a ∈ range 2, ∑ b ∈ range 2, x a * x b * t a b) fun f => ∑ a ∈ range 2, ∑ b ∈ range 2, x a * x b * F a b f) :
    Ge (∑ a ∈ range 2, ∑ b ∈ range 2, Y a b * t a b) fun f => ∑ a ∈ range 2, ∑ b ∈ range 2, Y a b * F a b f := by
  have q (x y : ℝ) := hY fun i => if i = 0 then x else y
  --> q : ∀ (x y : ℝ), 0 ≤ ∑ i ∈ range 2, ∑ j ∈ range 2, (if i = 0 then x else y) * Y i j * if j = 0 then x else y
  simp only [sum2, s, if_true, one_ne_zero, if_false] at q
  --> q : ∀ (x y : ℝ), 0 ≤ x * Y 0 0 * x + x * Y 0 1 * y + (y * Y 0 1 * x + y * Y 1 1 * y)
  have d : Y 0 1 ^ 2 ≤ Y 0 0 * Y 1 1 := disc fun t => by linarith [q t (-1)]
  have p0 : 0 ≤ Y 0 0 := by linarith [q 1 0]
  obtain ⟨r, e⟩ : ∃ r, Y 0 1 = Y 0 0 * r := by
    by_cases z : Y 0 0 = 0
    --> z : Y 0 0 = 0
    · simpa [z] using d
    --> z : ¬Y 0 0 = 0
    · exact ⟨Y 0 1 / Y 0 0, by field_simp⟩
  rw [e] at q
  --> q : ∀ (x y : ℝ), 0 ≤ x * Y 0 0 * x + x * (Y 0 0 * r) * y + (y * (Y 0 0 * r) * x + y * Y 1 1 * y)
  refine (((h fun i => if i = 0 then 1 else r).mul p0).add ((h fun i => if i = 0 then 0 else 1).mul (q r (-1)))).mono (le_of_eq ?_) fun f => le_of_eq ?_ <;>
    simp only [sum2, s, e, if_true, one_ne_zero, if_false] <;> ring
lemma exc_eq (w) {a} (ha : a < 2) : ob w a 2 = ∑ p ∈ range m, dl (bk w p) a • rk (φ p) (qg w p) ∧ ob w 2 a = ∑ p ∈ range m, dl (bk w p) a • rk (qg w p) (φ p) := by
  constructor <;> ext1 f <;> simp [ob_apply, Pb2, Pb_lt w ha, lin, qg, Qo_ad.adj, ip_ml, mul_smul]
lemma wU (hw : w < nW) {j} (hj : j < 2) (y : ℕ → S) {c d} (h : Ad c d) (e : ∀ k, d (y k) = qg w k) (t : ℕ → ℝ) (ht : ∀ a, t a = 2 * ∑ p ∈ range m, dl (bk w p) a * ip (y p) (y p)) :
    Ge (∑ a ∈ range 2, ∑ b ∈ range 2, YU w j a b * -tw (ob w 2 a) (ob w b 2))
    fun f => ∑ a ∈ range 2, ∑ b ∈ range 2, YU w j a b * (dl a b * t a * ip (c f) (c f) - ip (ob w a 2 f) (ob w b 2 f)) := by
  refine .psd2 ((facts.f_win w hw).2.2.2.1 j hj) (by rw [YU, YU, tri_comm]) fun x => ?_
  --> x : ℕ → ℝ
  --> ⊢ Ge (∑ a ∈ range 2, ∑ b ∈ range 2, x a * x b * -(tw (ob w 2 a)) (ob w b 2)) fun f => ∑ a ∈ range 2, ∑ b ∈ range 2, x a * x b * …
  have u := condU m (fun p => x (bk w p) • φ p) y h
  --> u : Ge (-(tw (d * ∑ k ∈ range m, (rk (y k)) (x (bk w k) • φ k))) ((∑ k ∈ range m, (rk (x (bk w k) • φ k)) (y k)) * c)) fun f => (2 * ∑ k ∈ range m, ∑ l ∈ range m, (ip (x (bk w k) • φ k)) (x (bk w l) • φ l) * (ip (y k)) (y l)) * (ip (c f)) (c f) + -1 * (ip (((∑ k ∈ range m, (rk (x (bk w k) • φ k)) (y k)) * c) f)) (((∑ k ∈ range m, (rk (x (bk w k) • φ k)) (y k)) * c) f)
  have ex (p) : x (bk w p) = x 0 * dl (bk w p) 0 + x 1 * dl (bk w p) 1 := by rcases bk01 w p with h | h <;> simp [h, dl]
  have e1 : (∑ k ∈ range m, rk (x (bk w k) • φ k) (y k)) * c = x 0 • ob w 0 2 + x 1 • ob w 1 2 ∧
      d * (∑ k ∈ range m, rk (y k) (x (bk w k) • φ k)) = x 0 • ob w 2 0 + x 1 • ob w 2 1 := by
    simp only [exc_eq w zero_lt_two, exc_eq w one_lt_two, smul_sum, smul_smul, ← sum_add_distrib, ← add_smul, ← ex, ← e]
    --> ⊢ … = ∑ x_1 ∈ range m, x (bk w x_1) • (rk (φ x_1)) (d (y x_1)) ∧ … = ∑ x_1 ∈ range m, x (bk w x_1) • (rk (d (y x_1))) (φ x_1)
    constructor <;> ext1 f <;> simp [h.symm.adj]
  have e2 : 2 * ∑ k ∈ range m, ∑ l ∈ range m, ip (x (bk w k) • φ k) (x (bk w l) • φ l) * ip (y k) (y l) = x 0 ^ 2 * t 0 + x 1 ^ 2 * t 1 := by
    simp only [ht, mul_sum, ← sum_add_distrib]; refine scongr fun p hp => ?_
    --> p : ℕ;  hp : p < m
    --> ⊢ ∑ i ∈ range m, 2 * ((ip (x (bk w p) • φ p)) (x (bk w i) • φ i) * (ip (y p)) (y i)) = x 0 ^ 2 * (2 * (dl (bk w p) 0 * (ip (y p)) (y p))) + x 1 ^ 2 * (2 * (dl (bk w p) 1 * (ip (y p)) (y p)))
    rw [sum_eq_single_of_mem p (mem_range.2 hp) fun q hq n => by simp [facts.on p hp q (mem_range.1 hq), dl, n.symm]]
    --> ⊢ 2 * ((ip (x (bk w p) • φ p)) (x (bk w p) • φ p) * (ip (y p)) (y p)) = …
    rcases bk01 w p with h | h <;> simp [h, dl, facts.on p hp p hp] <;> ring
  simp only [e1.1, e1.2, e2] at u
  --> u : Ge (-(tw (x 0 • ob w 2 0 + x 1 • ob w 2 1)) (x 0 • ob w 0 2 + x 1 • ob w 1 2)) fun f => (x 0 ^ 2 * t 0 + x 1 ^ 2 * t 1) * (ip (c f)) (c f) + -1 * (ip ((x 0 • ob w 0 2 + x 1 • ob w 1 2) f)) ((x 0 • ob w 0 2 + x 1 • ob w 1 2) f)
  refine u.mono (le_of_eq ?_) fun f => le_of_eq ?_ <;> simp only [sum2] <;> simp [dl] <;> ring
lemma wH (hw : w < nW) : Ge (2 * (∑ p ∈ range nH, Om w p p) * nrm - tw (ob w 2 0) (ob w 0 2)) fun f => -qf nH (Om w) f - Mo w 0 2 2 f := by
  have hm := facts.f_orb.2.2.1
  --> hm : nH ≤ m
  have u := condH (nH + nH) (fun k => lin nH (hu w k) φ) (fun k => lin nH (hv w k) (qg w)) fun k => by
    --> k : ℕ  ⊢ (ip (lin nH (hu w k) φ)) (lin nH (hv w k) (qg w)) = 0
    rw [lin_lin]; /-> ⊢ ∑ i ∈ range nH, ∑ j ∈ range nH, hu w k i * (ip (φ i)) (qg w j) * hv w k j = 0 -/ exact sum_eq_zero fun p hp => by simp [qg, cQ ((mem_range.1 hp).trans_le hm)]
  have e (p q) (hp : p < nH) : ∑ k ∈ range (nH + nH), hu w k p * hv w k q = dl p q * dl (bk w q) 0 := by
    rw [sum_range_add, scongr fun k hk => by rw [hu, hv, if_pos hk, if_pos hk]]
    --> ⊢ ∑ i ∈ range nH, hu0 w i p * hv0 w i q + ∑ x ∈ range nH, hu w (nH + x) p * hv w (nH + x) q = dl p q * dl (bk w q) 0
    simp [hu, hv, dl_eq _ p, ite_div, hp]
  have e1 (B : S →ₗ[ℝ] S →ₗ[ℝ] OS) : ∑ k ∈ range (nH + nH), B (lin nH (hu w k) φ) (lin nH (hv w k) (qg w)) = ∑ p ∈ range m, dl (bk w p) 0 • B (φ p) (qg w p) := by
    rw [sum_cut hm fun p a b => by simp [((facts.f_win w hw).2.2.2.2.2 p a).resolve_left (by omega), dl]]
    --> ⊢ … = ∑ i ∈ range nH, dl (bk w i) 0 • (B (φ i)) (qg w i)
    simp only [lin, map_sum, map_smul, LinearMap.sum_apply, LinearMap.smul_apply, smul_sum, smul_smul, sum_comm (s := range (nH + nH)), ← sum_smul, mul_comm (hv _ _ _)]
    --> ⊢ ∑ x ∈ range nH, ∑ x_1 ∈ range nH, (∑ i ∈ range (nH + nH), hu w i x_1 * hv w i x) • (B (φ x_1)) (qg w x) = …
    refine scongr fun q hq => ?_
    --> q : ℕ;  hq : q < nH
    --> ⊢ ∑ x ∈ range nH, (∑ i ∈ range (nH + nH), hu w i x * hv w i q) • (B (φ x)) (qg w q) = dl (bk w q) 0 • (B (φ q)) (qg w q)
    rw [scongr fun p hp => by rw [e p q hp]]; /-> ⊢ ∑ i ∈ range nH, (dl i q * dl (bk w q) 0) • (B (φ i)) (qg w q) = dl (bk w q) 0 • (B (φ q)) (qg w q) -/ simp [dl_eq _ q, hq]
  have e2 := e1 rk.flip
  --> e2 : ∑ k ∈ range (nH + nH), (rk.flip (lin nH (hu w k) φ)) (lin nH (hv w k) (qg w)) = ∑ p ∈ range m, dl (bk w p) 0 • (rk.flip (φ p)) (qg w p)
  have e3 : 2 * ∑ k ∈ range (nH + nH), ip (lin nH (hv w k) (qg w)) (lin nH (hv w k) (qg w)) = hs w := by
    simp only [hs, lin_lin]; congr 1
    --> ⊢ ∑ x ∈ range (nH + nH), ∑ i ∈ range nH, ∑ j ∈ range nH, hv w x i * (ip (qg w i)) (qg w j) * hv w x j = ∑ k ∈ range (nH + nH), ∑ p ∈ range nH, ∑ q ∈ range nH, hv w k p * hv w k q * sm w p q
    exact scongr fun _ _ => scongr fun p hp => scongr fun q hq => by rw [sm_eq hw (by omega) (by omega)]; /-> x✝ : x✝¹ < nH + nH;  p : ℕ;  hp : p < nH;  q : ℕ;  hq : q < nH  ⊢ hv w x✝¹ p * (ip (qg w p)) (qg w q) * hv w x✝¹ q = hv w x✝¹ p * hv w x✝¹ q * (ip (qg w p)) (qg w q) -/ ring
  simp only [LinearMap.flip_apply] at e2
  --> e2 : ∑ k ∈ range (nH + nH), (rk (lin nH (hv w k) (qg w))) (lin nH (hu w k) φ) = ∑ p ∈ range m, dl (bk w p) 0 • (rk (qg w p)) (φ p)
  simp only [e1, e2, e3, ← (exc_eq w zero_lt_two).1, ← (exc_eq w zero_lt_two).2, facts.norm (hm.trans facts.mP), qf_fac] at u
  --> u : Ge (hs w * (2 * ∑ x ∈ range (nH + nH), ∑ p ∈ range nH, hu w x p * hu w x p) * nrm - (tw (ob w 2 0)) (ob w 0 2)) fun f => -hs w * qf nH (fun p q => ∑ k ∈ range (nH + nH), hu w k p * hu w k q) f + -1 * (ip ((ob w 0 2) f)) ((ob w 0 2) f)
  refine u.mono (le_of_eq ?_) fun f => le_of_eq ?_
  --> ⊢ hs w * (2 * ∑ x ∈ range (nH + nH), ∑ p ∈ range nH, hu w x p * hu w x p) * nrm - (tw (ob w 2 0)) (ob w 0 2) = … - (tw (ob w 2 0)) (ob w 0 2)
  · rw [sum_comm]; simp only [Om, ← mul_sum]; /-> ⊢ hs w * (2 * ∑ y ∈ range nH, ∑ x ∈ range (nH + nH), hu w x y * hu w x y) * nrm - (tw (ob w 2 0)) (ob w 0 2) = 2 * (hs w * ∑ y ∈ range nH, ∑ x ∈ range (nH + nH), hu w x y * hu w x y) * nrm - (tw (ob w 2 0)) (ob w 0 2) -/ ring
  --> f : S
  --> ⊢ -hs w * qf nH (fun p q => ∑ k ∈ range (nH + nH), hu w k p * hu w k q) f + -1 * (ip ((ob w 0 2) f)) ((ob w 0 2) f) = -qf nH (Om w) f - Mo w 0 2 2 f
  · unfold Om Mo; rw [qf_mul]; /-> ⊢ … = -(hs w * qf nH (fun p q => ∑ k ∈ range (nH + nH), hu w k p * hu w k q) f) - (ip ((ob w 0 2) f)) ((ob w 0 2) f) -/ ring
lemma window0 (hw : w < nW) : Ge (kw (ws w) * tw (ml (VGa w)) (ml (VGa w)) + (YG w 9 9 + 2 * (YH w * ∑ p ∈ range nH, Om w p p)) * nrm - S4 2 fun a b e f => yT a b e f w * tw (ob w a b) (ob w e f))
    fun f => -(∑ a ∈ range 3, ∑ b ∈ range 3, y1 w a b * mu1 (VGa w) w a b f + ∑ a ∈ range 3, ∑ b ∈ range 3, y2 w a b * mu1 (VGa (nW + w)) w a b f
      + ∑ y ∈ range 2, ∑ a ∈ range 2, ∑ b ∈ range 2, yM w y a b * Mo w y a b f + ∑ a ∈ range 3, yN w a * No w a f + YH w * qf nH (Om w) f) := by
  obtain ⟨pG, pD, -, -, pH, -⟩ := facts.f_win w hw
  --> pG : psd 10 fun i j => YG w i j
  --> pD : psd 9 fun i j => YD w (i / 3) (j / 3) (i % 3) (j % 3) + YD w (i % 3) (j % 3) (i / 3) (j / 3)
  --> pH : 0 ≤ YH w
  obtain ⟨h, e⟩ := win_sqrt hw
  --> h : S;  e : ∀ (f : S), (ml (VGa w)) f = (ml h) ((ml h) f)
  have cG := condG (n := 9) pG fun k => ob_ad w (k / 3) (k % 3)
  --> cG : Ge (YG w 9 9 * nrm + ∑ k ∈ range 9, ∑ l ∈ range 9, YG w k l * (tw (ob w (k % 3) (k / 3))) (ob w (l / 3) (l % 3))) fun f => ∑ k ∈ range 9, (YG w 9 k + YG w k 9) * (ip f) ((ob w (k / 3) (k % 3)) f) + ∑ k ∈ range 9, ∑ l ∈ range 9, YG w k l * (ip ((ob w (k / 3) (k % 3)) f)) ((ob w (l / 3) (l % 3)) f)
  have cD := condD (n := 3) (Y := YD w) pD fun k => (Ad.pot h).mul (Pb_ad w k)
  --> cD : 0 ≤ S4 3 fun p q r s => YD w p q r s * (tw (Pb w p * ml h * (ml h * Pb w q))) (Pb w r * ml h * (ml h * Pb w s))
  simp only [show ∀ a b, Pb w a * ml h * (ml h * Pb w b) = ob w a b from fun a b => by ext1 f; simp [ob_apply, e]] at cD
  --> cD : 0 ≤ S4 3 fun p q r s => YD w p q r s * (tw (ob w p q)) (ob w r s)
  have cL := wU hw zero_lt_two (fun k => ml h (φ k)) ((Ad.pot h).mul Qo_ad) (by simp [qg, e]) (trg w) fun a => by
    --> a : ℕ  ⊢ trg w a = 2 * ∑ p ∈ range m, dl (bk w p) a * (ip ((ml h) (φ p))) ((ml h) (φ p))
    rw [trg]; congr 1; /-> ⊢ ∑ p ∈ range m, dl (bk w p) a * gm w p p = ∑ p ∈ range m, dl (bk w p) a * (ip ((ml h) (φ p))) ((ml h) (φ p)) -/ exact scongr fun p hp => by rw [gm1 hw hp hp, e, ip_ml]
  --> cL : Ge (∑ a ∈ range 2, ∑ b ∈ range 2, YU w 0 a b * -(tw (ob w 2 a)) (ob w b 2)) fun f => ∑ a ∈ range 2, ∑ b ∈ range 2, YU w 0 a b * (dl a b * trg w a * (ip ((ml h * Qo) f)) ((ml h * Qo) f) - (ip ((ob w a 2) f)) ((ob w b 2) f))
  have cN := wU hw one_lt_two (qg w) Qo_ad (fun _ => QQ _) (trs w) fun a => by
    --> a : ℕ  ⊢ trs w a = 2 * ∑ p ∈ range m, dl (bk w p) a * (ip (qg w p)) (qg w p)
    rw [trs]; congr 1; /-> ⊢ ∑ p ∈ range m, dl (bk w p) a * sm w p p = ∑ p ∈ range m, dl (bk w p) a * (ip (qg w p)) (qg w p) -/ exact scongr fun p hp => by rw [sm_eq hw hp hp]
  --> cN : Ge (∑ a ∈ range 2, ∑ b ∈ range 2, YU w 1 a b * -(tw (ob w 2 a)) (ob w b 2)) fun f => ∑ a ∈ range 2, ∑ b ∈ range 2, YU w 1 a b * (dl a b * trs w a * (ip (Qo f)) (Qo f) - (ip ((ob w a 2) f)) ((ob w b 2) f))
  simp only [show ∀ f, ip ((ml h * Qo) f) ((ml h * Qo) f) = mu1 (VGa w) w 2 2 f by simp [mu1, Pb2, e, ip_ml]] at cL
  --> cL : Ge … fun f => ∑ x ∈ range 2, ∑ x_1 ∈ range 2, YU w 0 x x_1 * (dl x x_1 * trg w x * mu1 (VGa w) w 2 2 f - (ip ((ob w x 2) f)) ((ob w x_1 2) f))
  simp only [show ∀ f, ip (Qo f) (Qo f) = No w 2 f by simp [No, Pb2]] at cN
  --> cN : Ge … fun f => ∑ x ∈ range 2, ∑ x_1 ∈ range 2, YU w 1 x x_1 * (dl x x_1 * trs w x * No w 2 f - (ip ((ob w x 2) f)) ((ob w x_1 2) f))
  refine ((((cG.add cL).add cN).add ((wH hw).mul pH)).add (Ge.pt cD fun f => snn fun j hj => add_nonneg (add_nonneg (wK hw j hj f) (wS hw j hj f)) (wM hw j hj f))).mono (le_of_eq ?_) fun f => le_of_eq ?_
  --> ⊢ (YG w 9 9 * nrm + ∑ k ∈ range 9, ∑ l ∈ range 9, YG w k l * (tw (ob w (k % 3) (k / 3))) (ob w (l / 3) (l % 3)) + ∑ a ∈ range 2, ∑ b ∈ range 2, YU w 0 a b * -(tw (ob w 2 a)) (ob w b 2) + ∑ a ∈ range 2, ∑ b ∈ range 2, YU w 1 a b * -(tw (ob w 2 a)) (ob w b 2) + YH w * ((2 * ∑ p ∈ range nH, Om w p p) * nrm - (tw (ob w 2 0)) (ob w 0 2)) + S4 3 fun p q r s => YD w p q r s * (tw (ob w p q)) (ob w r s)) = … - …
  · have : ml (VGa w) = (ob w 0 0 + ob w 1 0 + ob w 2 0) + (ob w 0 1 + ob w 1 1 + ob w 2 1) + (ob w 0 2 + ob w 1 2 + ob w 2 2) := by
      ext1 f; /-> f : S  ⊢ (ml (VGa w)) f = (… + (ob w 0 2 + ob w 1 2 + ob w 2 2)) f -/ simp only [LinearMap.add_apply, ob_apply, Pb_sum, ← map_add]
    rw [this]; simp only [S4, sum_range_succ, sum_range_zero, map_add, LinearMap.add_apply]
    simp [YD, YQ, dl]; ring
  --> f : S  ⊢ (long)
  · have e (a b) : mu1 (VGa (nW + w)) w a b f = Mo w 0 a b f + Mo w 1 a b f + Mo w 2 a b f := by
      simp (disch := omega) only [mu1, win_sq hw, Mo, ob_apply, Pb_orth, dl_eq, if_true, one_mul, ← map_add, Pb_sum]
    simp only [y1, yN, YM, sum_range_succ, sum_range_zero, e]
    simp [YQ, dl, sel, ob_ob, ip_ob]; ring
lemma blk2 (w) (B : S →ₗ[ℝ] S →ₗ[ℝ] ℝ) (y : ℕ → ℕ → ℝ) (f) : ∑ a ∈ range 2, ∑ b ∈ range 2, y a b * B (Pb w a f) (Pb w b f) = qf m (fun p q => y (bk w p) (bk w q) * B (φ p) (φ q)) f := by
  simp only [sum2, Pb_lt w zero_lt_two, Pb_lt w one_lt_two, lin_lin, mul_sum, ← sum_add_distrib]
  exact scongr fun p _ => scongr fun q _ => by rcases bk01 w p with h | h <;> rcases bk01 w q with k | k <;> simp [h, k, dl] <;> ring
lemma qf_congr {n} {A B : ℕ → ℕ → ℝ} (h : ∀ p < n, ∀ q < n, A p q = B p q) (f) : qf n A f = qf n B f :=
  scongr fun p a => scongr fun q b => by rw [h p a q b]
lemma blk3 (w) {k} (hk : k < nV) (y : ℕ → ℕ → ℝ) (f) : ∑ a ∈ range 3, ∑ b ∈ range 3, y a b * mu1 (VGa k) w a b f =
    qf m (fun p q => y (bk w p) (bk w q) * gm k p q) f + locS (VGa k) (fun c => (y (bq w c) 2 + y 2 (bq w c)) / 2) f := by
  rw [qf_congr fun p a q b => by rw [facts.gm_eq hk a b]]
  --> ⊢ … = qf m (fun p q => y (bk w p) (bk w q) * (ip ((ml (VGa k)) (φ p))) (φ q)) f + …
  have a := blk2 w (ip ∘ₗ ml (VGa k)) y f
  --> a : ∑ a ∈ range 2, ∑ b ∈ range 2, y a b * ((ip ∘ₗ ml (VGa k)) ((Pb w a) f)) ((Pb w b) f) = qf m (fun p q => y (bk w p) (bk w q) * ((ip ∘ₗ ml (VGa k)) (φ p)) (φ q)) f
  have b : ∑ p ∈ range m, ip (φ p) f * ((y (bq w (cl p)) 2 + y 2 (bq w (cl p))) / 2 * ip (ml (VGa k) (φ p)) (Qf f)) = ∑ a ∈ range 2, (y a 2 + y 2 a) / 2 * ip (ml (VGa k) (Pb w a f)) (Qf f) := by
    simp only [sum2, Pb_lt w zero_lt_two, Pb_lt w one_lt_two, ip_ml, lin_l, mul_sum, ← sum_add_distrib]
    --> ⊢ ∑ x ∈ range m, (ip (φ x)) f * ((y (bq w (cl x)) 2 + y 2 (bq w (cl x))) / 2 * (ip (φ x)) ((ml (VGa k)) (Qf f))) = ∑ x ∈ range m, ((y 0 2 + y 2 0) / 2 * (dl (bk w x) 0 * (ip (φ x)) f * (ip (φ x)) ((ml (VGa k)) (Qf f))) + (y 1 2 + y 2 1) / 2 * (dl (bk w x) 1 * (ip (φ x)) f * (ip (φ x)) ((ml (VGa k)) (Qf f))))
    refine scongr fun p hp => ?_
    --> p : ℕ;  hp : p < m
    --> ⊢ (ip (φ p)) f * ((y (bq w (cl p)) 2 + y 2 (bq w (cl p))) / 2 * (ip (φ p)) ((ml (VGa k)) (Qf f))) = (y 0 2 + y 2 0) / 2 * (dl (bk w p) 0 * (ip (φ p)) f * (ip (φ p)) ((ml (VGa k)) (Qf f))) + (y 1 2 + y 2 1) / 2 * (dl (bk w p) 1 * (ip (φ p)) f * (ip (φ p)) ((ml (VGa k)) (Qf f)))
    rw [bq, if_neg (by have := facts.cls (hp.trans_le facts.mP); omega), ← bk]
    --> ⊢ (ip (φ p)) f * ((y (bk w p) 2 + y 2 (bk w p)) / 2 * (ip (φ p)) ((ml (VGa k)) (Qf f))) = …
    rcases bk01 w p with h | h <;> simp [h, dl] <;> ring
  rw [locS, b]
  --> ⊢ … = … + ((y (bq w 0) 2 + y 2 (bq w 0)) / 2 * (ip ((ml (VGa k)) (Qf f))) (Qf f) + 2 * ∑ a ∈ range 2, (y a 2 + y 2 a) / 2 * (ip ((ml (VGa k)) ((Pb w a) f))) (Qf f))
  simp only [sum2, sum3, mu1, Pb2, Qo_apply, LinearMap.comp_apply, ml_sym _ (Qf f) (Pb _ _ _), bq, if_true] at a ⊢
  --> a : y 0 0 * (ip ((ml (VGa k)) ((Pb w 0) f))) ((Pb w 0) f) + y 0 1 * (ip ((ml (VGa k)) ((Pb w 0) f))) ((Pb w 1) f) + (y 1 0 * (ip ((ml (VGa k)) ((Pb w 1) f))) ((Pb w 0) f) + y 1 1 * (ip ((ml (VGa k)) ((Pb w 1) f))) ((Pb w 1) f)) = qf m (fun p q => y (bk w p) (bk w q) * (ip ((ml (VGa k)) (φ p))) (φ q)) f
  --> ⊢ (long)
  linarith
def Γ (p q r s : ℕ) : ℝ := tw (rk (φ p) (φ q)) (rk (φ r) (φ s))
lemma tw_sum (A B : ℕ → ℕ → ℝ) : tw (∑ p ∈ range m, ∑ q ∈ range m, A p q • rk (φ p) (φ q)) (∑ p ∈ range m, ∑ q ∈ range m, B p q • rk (φ p) (φ q)) = S4 m fun p q r s => A p q * (B r s * Γ p q r s) := by
  simp only [map_sum tw, map_smul tw, LinearMap.sum_apply, LinearMap.smul_apply]
  --> ⊢ ∑ x ∈ range m, ∑ x_1 ∈ range m, A x x_1 • (tw ((rk (φ x)) (φ x_1))) … = …
  simp only [map_sum, map_smul, smul_eq_mul, mul_sum, S4, Γ]
lemma rp_one : Rp (fun f => ip f f) (18 * nrm) := by simpa [nrm] using Lf.one.rp .one
lemma window (hw : w < nW) : Ge (kw (ws w) * tw (ml (VGa w)) (ml (VGa w)) + (2 * ∑ p ∈ range nH, YH w * Om w p p - (18 * yN w 2 - YG w 9 9)) * nrm
      - S4 m fun p q r s => yT (bk w p) (bk w q) (bk w r) (bk w s) w * gm w p q * gm w r s * Γ p q r s)
    fun f => -(qf m (c1w w) f + locS (VGa w) (vc · w) f + locS (VGa (nW + w)) (vc · (nW + w)) f + YH w * qf nH (Om w) f) := by
  refine ((window0 hw).add ((rp_one.mul (yN w 2)).ge (neg_add_cancel _).ge)).mono (le_of_eq ?_) fun f => le_of_eq ?_
  --> ⊢ (… + (YG w 9 9 + 2 * (YH w * ∑ p ∈ range nH, Om w p p)) * nrm - S4 2 fun a b e f => yT a b e f w * (tw (ob w a b)) (ob w e f)) + -(yN w 2 * (18 * nrm)) = kw (ws w) * (tw (ml (VGa w))) (ml (VGa w)) + … - …
  · have e (a b) (ha : a < 2) (hb : b < 2) : ob w a b = ∑ p ∈ range m, ∑ q ∈ range m, (dl (bk w p) a * dl (bk w q) b * gm w p q) • rk (φ p) (φ q) := by
      ext1 f; simp only [ob_apply, Pb_lt w ha, Pb_lt w hb, ← ip_ml, lin_r, LinearMap.sum_apply]
      --> f : S
      --> ⊢ lin m (fun p => dl (bk w p) a * ∑ i ∈ range m, dl (bk w i) b * (ip (φ i)) f * (ip ((ml (VGa w)) (φ p))) (φ i)) φ = ∑ x ∈ range m, ∑ d ∈ range m, ((dl (bk w x) a * dl (bk w d) b * gm w x d) • (rk (φ x)) (φ d)) f
      refine scongr fun p hp => ?_; simp only [mul_sum, sum_smul]
      --> p : ℕ;  hp : p < m
      --> ⊢ ∑ i ∈ range m, (dl (bk w p) a * (dl (bk w i) b * (ip (φ i)) f * (ip ((ml (VGa w)) (φ p))) (φ i))) • φ p = ∑ d ∈ range m, ((dl (bk w p) a * dl (bk w d) b * gm w p d) • (rk (φ p)) (φ d)) f
      exact scongr fun q hq => by simp only [gm1 hw hp hq, LinearMap.smul_apply, rk_apply]; /-> q : ℕ;  hq : q < m  ⊢ (dl (bk w p) a * (dl (bk w q) b * (ip (φ q)) f * (ip ((ml (VGa w)) (φ p))) (φ q))) • φ p = (dl (bk w p) a * dl (bk w q) b * (ip ((ml (VGa w)) (φ p))) (φ q)) • (ip (φ q)) f • φ p -/ module
    have : (S4 2 fun a b e f => yT a b e f w * tw (ob w a b) (ob w e f)) = S4 m fun p q r s => yT (bk w p) (bk w q) (bk w r) (bk w s) w * gm w p q * gm w r s * Γ p q r s := by
      rw [S4_congr fun a ha b hb c hc d hd => by rw [e a b ha hb, e c d hc hd, tw_sum]]
      --> ⊢ (S4 2 fun a b c d => yT a b c d w * S4 m fun p q r s => dl (bk w p) a * dl (bk w q) b * gm w p q * (dl (bk w r) c * dl (bk w s) d * gm w r s * Γ p q r s)) = …
      simp only [S4, sum2, mul_sum, ← sum_add_distrib]
      exact S4_congr fun p _ q _ r _ s _ => by
        --> p : ℕ;  x✝³ : p < m;  q : ℕ;  x✝² : q < m;  r : ℕ;  x✝¹ : r < m;  s : ℕ;  x✝ : s < m  ⊢ (long)
        rcases bk01 w p with a | a <;> rcases bk01 w q with b | b <;> rcases bk01 w r with c | c <;> rcases bk01 w s with d | d <;> simp [a, b, c, d, dl, mul_assoc]
    rw [this, ← mul_sum]; /-> ⊢ (… - …) + -(yN w 2 * (18 * nrm)) = kw (ws w) * (tw (ml (VGa w))) (ml (VGa w)) + (2 * (YH w * ∑ i ∈ range nH, Om w i i) - (18 * yN w 2 - YG w 9 9)) * nrm - S4 m fun p q r s => yT (bk w p) (bk w q) (bk w r) (bk w s) w * gm w p q * gm w r s * Γ p q r s -/ ring
  --> f : S
  --> ⊢ -(∑ a ∈ range 3, ∑ b ∈ range 3, y1 w a b * mu1 (VGa w) w a b f + ∑ a ∈ range 3, ∑ b ∈ range 3, y2 w a b * mu1 (VGa (nW + w)) w a b f + ∑ y ∈ range 2, ∑ a ∈ range 2, ∑ b ∈ range 2, yM w y a b * Mo w y a b f + ∑ a ∈ range 3, yN w a * No w a f + YH w * qf nH (Om w) f) + yN w 2 * (ip f) f = …
  · have e1 : ∑ y ∈ range 2, ∑ a ∈ range 2, ∑ b ∈ range 2, yM w y a b * Mo w y a b f = qf m (fun p q => ∑ r ∈ range m, yM w (bk w r) (bk w p) (bk w q) * gm w p r * gm w r q) f := by
      refine (scongr fun y _ => blk2 w (ip.compl₁₂ (Pb w y * ml (VGa w)) (Pb w y * ml (VGa w))) (yM w y) f).trans ?_
      --> ⊢ ∑ i ∈ range 2, qf m (fun p q => yM w i (bk w p) (bk w q) * ((ip.compl₁₂ (Pb w i * ml (VGa w)) (Pb w i * ml (VGa w))) (φ p)) (φ q)) f = …
      rw [sum2, ← qf_add]; refine qf_congr (fun p hp q hq => ?_) f
      --> p : ℕ;  hp : p < m;  q : ℕ;  hq : q < m
      --> ⊢ yM w 0 (bk w p) (bk w q) * ((ip.compl₁₂ (Pb w 0 * ml (VGa w)) (Pb w 0 * ml (VGa w))) (φ p)) (φ q) + yM w 1 (bk w p) (bk w q) * ((ip.compl₁₂ (Pb w 1 * ml (VGa w)) (Pb w 1 * ml (VGa w))) (φ p)) (φ q) = …
      simp only [LinearMap.compl₁₂_apply, Module.End.mul_apply, ipPb w zero_lt_two, ipPb w one_lt_two, mul_sum, ← sum_add_distrib]
      --> ⊢ ∑ x ∈ range m, (yM w 0 (bk w p) (bk w q) * (dl (bk w x) 0 * (ip (φ x)) ((ml (VGa w)) (φ p)) * (ip (φ x)) ((ml (VGa w)) (φ q))) + yM w 1 (bk w p) (bk w q) * (dl (bk w x) 1 * (ip (φ x)) ((ml (VGa w)) (φ p)) * (ip (φ x)) ((ml (VGa w)) (φ q)))) = …
      refine scongr fun r hr => ?_
      --> r : ℕ;  hr : r < m
      --> ⊢ yM w 0 (bk w p) (bk w q) * (dl (bk w r) 0 * (ip (φ r)) ((ml (VGa w)) (φ p)) * (ip (φ r)) ((ml (VGa w)) (φ q))) + yM w 1 (bk w p) (bk w q) * (dl (bk w r) 1 * (ip (φ r)) ((ml (VGa w)) (φ p)) * (ip (φ r)) ((ml (VGa w)) (φ q))) = …
      rw [gm1 hw hp hr, gm1 hw hr hq, ipP.s _ (φ r), ip_ml]; /-> ⊢ … = yM w (bk w r) (bk w p) (bk w q) * (ip (φ r)) ((ml (VGa w)) (φ p)) * (ip (φ r)) ((ml (VGa w)) (φ q)) -/ rcases bk01 w r with a | a <;> simp [a, dl, mul_assoc]
    have e2 : ∑ a ∈ range 3, yN w a * No w a f = yN w 2 * ip f f + qf m (fun p q => dl p q * (yN w (bk w p) - yN w 2)) f := by
      rw [← sub_eq_iff_eq_add']
      --> ⊢ ∑ a ∈ range 3, yN w a * No w a f - yN w 2 * (ip f) f = qf m (fun p q => dl p q * (yN w (bk w p) - yN w 2)) f
      simp only [sum3, No, Pb2, ipQ, ipPb w zero_lt_two, ipPb w one_lt_two, mul_sub (yN w 2), mul_sum, show ∀ a b c : ℝ, a + (b - c) - b = a - c by intros; ring, ← sum_add_distrib, ← sum_sub_distrib]
      --> ⊢ ∑ x ∈ range m, (yN w 0 * (dl (bk w x) 0 * (ip (φ x)) f * (ip (φ x)) f) + yN w 1 * (dl (bk w x) 1 * (ip (φ x)) f * (ip (φ x)) f) - yN w 2 * ((ip (φ x)) f * (ip (φ x)) f)) = …
      refine scongr fun p hp => ?_; simp only [mul_assoc, sum_dl hp]
      --> p : ℕ;  hp : p < m
      --> ⊢ yN w 0 * (dl (bk w p) 0 * ((ip (φ p)) f * (ip (φ p)) f)) + yN w 1 * (dl (bk w p) 1 * ((ip (φ p)) f * (ip (φ p)) f)) - yN w 2 * ((ip (φ p)) f * (ip (φ p)) f) = (yN w (bk w p) - yN w 2) * ((ip (φ p)) f * (ip (φ p)) f)
      rcases bk01 w p with a | a <;> simp [a, dl] <;> ring
    rw [blk3 w (by unfold nV; omega), blk3 w (by unfold nV; omega), e1, e2]; unfold c1w
    simp [qf_add, vc, hw]; ring
lemma S4_sum (n l) (f : ℕ → ℕ → ℕ → ℕ → ℕ → ℝ) : ∑ k ∈ range l, S4 n (f k) = S4 n fun p q r s => ∑ k ∈ range l, f k p q r s := by
  simp only [S4, sum_comm (s := range l)]
lemma cT_eq (p q r s) : cT p q r s = cT0 p q r s := by
  have l (w p) : bT p w < 2 := by have := bk01 w p; unfold bT; /-> this : bk w p = 0 ∨ bk w p = 1  ⊢ bk w p < 2 -/ omega
  have t (w p q r s) := facts.f_tix _ (l w p) _ (l w q) _ (l w r) _ (l w s)
  --> t : ∀ (w p q r s : ℕ), tix (bT p w) (bT q w) (bT r w) (bT s w) = tix (bT r w) (bT s w) (bT p w) (bT q w) ∧ tix (bT p w) (bT q w) (bT r w) (bT s w) = tix (bT q w) (bT p w) (bT s w) (bT r w)
  have g (w p q) : gT p q w = gT q p w := by unfold gT gm; clear l t; /-> ⊢ (if q ≤ p then gl w p q else gl w q p) = if p ≤ q then gl w q p else gl w p q -/ grind
  have a (p q r s) : cT0 p q r s = cT0 r s p q := scongr fun w _ => by rw [yT, yT, (t w p q r s).1]; /-> w : ℕ;  x✝ : w < nW  ⊢ wd w (113 + tix (bT r w) (bT s w) (bT p w) (bT q w)) * gT p q w * gT r s w = wd w (113 + tix (bT r w) (bT s w) (bT p w) (bT q w)) * gT r s w * gT p q w -/ ring
  have b (p q r s) : cT0 p q r s = cT0 q p s r := scongr fun w _ => by rw [yT, yT, (t w p q r s).2, g w p, g w r]
  unfold cT; split_ifs <;> rw [cT1, if_pos (by omega)]
  --> h✝¹ : ¬(q ≤ p ∧ r ≤ p ∧ s ≤ p);  h✝ : r ≤ q ∧ s ≤ q  ⊢ cT0 q p s r = cT0 p q r s
  exacts [b .., a .., (a ..).trans (b ..)]
def vee : ℝ := ∑ w ∈ range nW, kw (ws w) * tw (ml (VGa w)) (ml (VGa w))
def vne (f : S) : ℝ := ∑ k ∈ range (4 * nN), cn k * ip (ml (VGa (nW + nW + k)) f) f
lemma windows : Ge (vee + (2 * ∑ p ∈ range nH, cH p p - c0) * nrm - S4 m fun p q r s => cT p q r s * Γ p q r s)
    fun f => vne f - (qf m c1 f + qf m MN f + qf nH cH f + loc vx f) := by
  refine (Ge.sum fun w hw => window hw).mono (le_of_eq ?_) fun f => le_of_eq ?_
  --> ⊢ ∑ k ∈ range nW, (kw (ws k) * (tw (ml (VGa k))) (ml (VGa k)) + (2 * ∑ p ∈ range nH, YH k * Om k p p - (18 * yN k 2 - YG k 9 9)) * nrm - S4 m fun p q r s => yT (bk k p) (bk k q) (bk k r) (bk k s) k * gm k p q * gm k r s * Γ p q r s) = … - …
  · rw [sum_sub_distrib, sum_add_distrib, ← sum_mul, sum_sub_distrib, ← mul_sum, sum_comm, S4_sum]
    --> ⊢ (∑ x ∈ range nW, kw (ws x) * (tw (ml (VGa x))) (ml (VGa x)) + (2 * ∑ y ∈ range nH, ∑ x ∈ range nW, YH x * Om x y y - ∑ x ∈ range nW, (18 * yN x 2 - YG x 9 9)) * nrm - S4 m fun p q r s => ∑ k ∈ range nW, …) = …
    simp only [cT_eq, cT0, sum_mul, bT, gT, cH, c0, vee]
  --> f : S
  --> ⊢ ∑ k ∈ range nW, -(qf m (c1w k) f + locS (VGa k) (fun x => vc x k) f + locS (VGa (nW + k)) (fun x => vc x (nW + k)) f + YH k * qf nH (Om k) f) = …
  · have a : loc vx f = ∑ k ∈ range nV, locS (VGa k) (vc · k) f := by
      simp only [loc, vx, ml_lin, lin_l, locS, sum_add_distrib, mul_sum, sum_comm (s := range nV)]
    have b : vne f = qf m MN f + ∑ k ∈ range (4 * nN), locS (VGa (nW + nW + k)) (vc · (nW + nW + k)) f := by
      unfold MN; rw [qf_sum, ← sum_add_distrib]; refine scongr fun k hk => ?_
      --> k : ℕ;  hk : k < 4 * nN
      --> ⊢ cn k * (ip ((ml (VGa (nW + nW + k))) f)) f = qf m (fun p q => cn k * gm (nW + nW + k) p q) f + …
      refine Eq.trans ?_ ((blk3 0 (k := nW + nW + k) (by unfold nV; omega) (fun _ _ => cn k) f).trans ?_)
      --> ⊢ … = ∑ a ∈ range 3, ∑ b ∈ range 3, cn k * mu1 (VGa (nW + nW + k)) 0 a b f
      · conv_lhs => rw [← Pb_sum 0 f]
        --> ⊢ cn k * (ip ((ml (VGa (nW + nW + k))) ((Pb 0 0) f + (Pb 0 1) f + (Pb 0 2) f))) ((Pb 0 0) f + (Pb 0 1) f + (Pb 0 2) f) = …
        simp [sum3, mu1]; ring
      --> ⊢ … + locS (VGa (nW + nW + k)) (fun c => (cn k + cn k) / 2) f = qf m (fun p q => cn k * gm (nW + nW + k) p q) f + …
      · simp [vc, show ¬nW + nW + k < nW by omega]
    rw [a, b, nV, sum_range_add, sum_range_add]; unfold c1 cH
    simp only [qf_sum, qf_mul, sum_neg_distrib, sum_add_distrib]; ring

/-! ## The two-electron terms within the active orbitals -/
lemma condA : Ge (-S4 m fun p q r s => ZA p q * dl r s * Γ p q r s) fun f => 17 * qf m ZA f := by
  refine ((Rp.sum m fun _ => .sum m fun _ => (rp_rk _ _).mul _).mul 17).ge ?_
  --> ⊢ 0 ≤ … + 17 * ∑ k ∈ range m, ∑ k_1 ∈ range m, ZA k k_1 * ∑ i, (iv Ψ) ((eo (φ k) (φ k_1) i) Ψ)
  obtain ⟨A, B, h⟩ := Qo_ad
  --> A B : OV;  h : Lf Qo Qo A B
  have : 0 ≤ ∑ p ∈ range m, ∑ q ∈ range m, ZA p q * tw (Qo * Qo) (rk (φ p) (φ q)) := by
    simp only [tw_eq (h.symm.mul h) (.rank _ _), tw0, mul_sum, sum_comm (s := range _) (α := Fin 18)]
    --> ⊢ 0 ≤ ∑ x, ∑ y ∈ univ.erase x, ∑ x_1 ∈ range m, ∑ x_2 ∈ range m, ZA x_1 x_2 * (iv Ψ) (((B * A) x) ((eo (φ x_1) (φ x_2) y) Ψ))
    refine sum_nonneg fun i _ => sum_nonneg fun j e => ?_
    --> i : Fin 18;  x✝ : i ∈ univ;  j : Fin 18;  e : j ∈ univ.erase i
    --> ⊢ 0 ≤ ∑ x ∈ range m, ∑ x_1 ∈ range m, ZA x x_1 * (iv Ψ) (((B * A) i) ((eo (φ x) (φ x_1) j) Ψ))
    simpa [eo_adj, eo_eo, φ00, h.adj, h.comm (.rank _ _) (ne_of_mem_erase e).symm] using ivP.dot facts.f_dqg.1 fun p => eo (φ 0) (φ p) j (A i Ψ)
  refine this.trans_eq ?_
  --> ⊢ ∑ p ∈ range m, ∑ q ∈ range m, ZA p q * (tw (Qo * Qo)) ((rk (φ p)) (φ q)) = …
  simp only [S4, mul_sum _ _ (17 : ℝ), ← sum_neg_distrib, ← sum_add_distrib]; refine scongr fun p _ => scongr fun q _ => ?_
  --> p : ℕ;  x✝¹ : p < m;  q : ℕ;  x✝ : q < m
  --> ⊢ … = ∑ x ∈ range m, ∑ x_1 ∈ range m, -(ZA p q * dl x x_1 * Γ p q x x_1) + 17 * (ZA p q * ∑ i, (iv Ψ) ((eo (φ p) (φ q) i) Ψ))
  rw [show Qo * Qo = Qo from LinearMap.ext QQ, tw_comm Qo_ad (.rank _ _), Qo, map_add, tw_eq (.rank _ _) .one]
  --> ⊢ ZA p q * (tw0 (eo (φ p) (φ q)) 1 + (tw ((rk (φ p)) (φ q))) (-1 • Pw 1)) = …
  simp +contextual [Pw, tw0, dl, Γ, ← mul_sum, -mem_range]; /-> ⊢ ZA p q * (17 * ∑ i, (iv Ψ) ((eo (φ p) (φ q) i) Ψ) + -∑ x ∈ range m, (tw ((rk (φ p)) (φ q))) ((rk (φ x)) (φ x))) = -(ZA p q * ∑ i ∈ range m, (tw ((rk (φ p)) (φ q))) ((rk (φ i)) (φ i))) + … -/ ring
lemma condZ (z : ℕ → ℕ → ℝ) (t : ℝ) : Ge (t * t * nrm + S4 m fun p q r s => z q p * z r s * Γ p q r s) (qf m fun p q => 2 * (t * z p q) + ∑ r ∈ range m, z r p * z r q) := by
  have := condG (n := 1) (Y := fun i j => t ^ i * t ^ j) (fun x => by rw [sum2, sum2, sum2]; /-> x : ℕ → ℝ  ⊢ 0 ≤ x 0 * (fun i j => t ^ i * t ^ j) 0 0 * x 0 + x 0 * (fun i j => t ^ i * t ^ j) 0 1 * x 1 + (x 1 * (fun i j => t ^ i * t ^ j) 1 0 * x 0 + x 1 * (fun i j => t ^ i * t ^ j) 1 1 * x 1) -/ linarith [sq_nonneg (x 0 + t * x 1)])
    fun _ => Ad.sum m fun p => .sum m fun q => .smul (z p q) (.rank (φ p) (φ q))
  refine this.mono (le_of_eq ?_) fun f => le_of_eq ?_ <;> simp only [sum_range_one]
  --> ⊢ t ^ 1 * t ^ 1 * nrm + t ^ 0 * t ^ 0 * (tw (∑ k ∈ range m, ∑ k_1 ∈ range m, z k k_1 • (rk (φ k_1)) (φ k))) (∑ k ∈ range m, ∑ k_1 ∈ range m, z k k_1 • (rk (φ k)) (φ k_1)) = t * t * nrm + …
  · rw [sum_comm, tw_sum]; /-> ⊢ (t ^ 1 * t ^ 1 * nrm + t ^ 0 * t ^ 0 * S4 m fun p q r s => z q p * (z r s * Γ p q r s)) = … -/ simp [mul_assoc]
  --> f : S
  --> ⊢ (t ^ 1 * t ^ 0 + t ^ 0 * t ^ 1) * (ip f) ((∑ k ∈ range m, ∑ k_1 ∈ range m, z k k_1 • (rk (φ k)) (φ k_1)) f) + t ^ 0 * t ^ 0 * (ip ((∑ k ∈ range m, ∑ k_1 ∈ range m, z k k_1 • (rk (φ k)) (φ k_1)) f)) ((∑ k ∈ range m, ∑ k_1 ∈ range m, z k k_1 • (rk (φ k)) (φ k_1)) f) = qf m (fun p q => …) f
  · have e : (∑ p ∈ range m, ∑ q ∈ range m, z p q • rk (φ p) (φ q)) f = lin m (fun p => ip (lin m (z p) φ) f) φ := by simp [lin, sum_smul, mul_smul]
    rw [qf_add, e, facts.norm facts.mP, qf_fac, lin_r]; congr 1
    --> ⊢ (t ^ 1 * t ^ 0 + t ^ 0 * t ^ 1) * ∑ i ∈ range m, (ip (lin m (z i) φ)) f * (ip f) (φ i) = qf m (fun p q => 2 * (t * z p q)) f
    · simp only [lin_l, sum_mul, mul_sum, ipP.s f]; /-> ⊢ ∑ x ∈ range m, ∑ i ∈ range m, (t ^ 1 * t ^ 0 + t ^ 0 * t ^ 1) * (z x i * (ip (φ i)) f * (ip (φ x)) f) = qf m (fun p q => 2 * (t * z p q)) f -/ exact scongr fun _ _ => scongr fun _ _ => by ring
    --> ⊢ t ^ 0 * t ^ 0 * qf m (fun p q => ∑ k ∈ range m, z k p * z k q) f = qf m (fun p q => ∑ r ∈ range m, z r p * z r q) f
    · ring
lemma condZ1 (z : ℕ → ℕ → ℝ) : Ge (-S4 m fun p q r s => (2 * (z s p * z r q) + z q p * z r s) * Γ p q r s) (qf m fun p q => 3 * ∑ r ∈ range m, z r p * z r q) := by
  refine (condT m φ fun k => lin m (z k) φ).mono (le_of_eq ?_) fun f => le_of_eq ?_
  --> ⊢ -∑ k ∈ range m, ∑ l ∈ range m, (2 * (tw ((rk (lin m (z k) φ)) (lin m (z l) φ))) ((rk (φ l)) (φ k)) + (tw ((rk (lin m (z k) φ)) (φ k))) ((rk (φ l)) (lin m (z l) φ))) = -…
  · have a : ∑ k ∈ range m, ∑ l ∈ range m, tw (rk (lin m (z k) φ) (lin m (z l) φ)) (rk (φ l) (φ k)) = S4 m fun p q r s => z s p * z r q * Γ p q r s := by
      rw [s34, s23, s12, s34, s23, s34]
      --> ⊢ … = S4 m fun p q r s => z p s * z q r * Γ s r q p
      simp only [lin, map_sum, map_smul, LinearMap.sum_apply, LinearMap.smul_apply, smul_eq_mul, mul_sum]
      --> ⊢ ∑ x ∈ range m, ∑ x_1 ∈ range m, ∑ x_2 ∈ range m, ∑ i ∈ range m, z x_1 x_2 * (z x i * (tw ((rk (φ i)) (φ x_2))) ((rk (φ x_1)) (φ x))) = …
      exact S4_congr fun _ _ _ _ _ _ _ _ => by unfold Γ; /-> x✝⁷ : ℕ;  x✝⁶ : x✝⁷ < m;  x✝⁵ : ℕ;  x✝⁴ : x✝⁵ < m;  x✝³ : ℕ;  x✝² : x✝³ < m;  x✝¹ : ℕ;  x✝ : x✝¹ < m  ⊢ z x✝⁵ x✝³ * (z x✝⁷ x✝¹ * (tw ((rk (φ x✝¹)) (φ x✝³))) ((rk (φ x✝⁵)) (φ x✝⁷))) = z x✝⁷ x✝¹ * z x✝⁵ x✝³ * (tw ((rk (φ x✝¹)) (φ x✝³))) ((rk (φ x✝⁵)) (φ x✝⁷)) -/ ring
    have b : ∑ k ∈ range m, ∑ l ∈ range m, tw (rk (lin m (z k) φ) (φ k)) (rk (φ l) (lin m (z l) φ)) = S4 m fun p q r s => z q p * z r s * Γ p q r s := by
      rw [s12, s23, s34]
      --> ⊢ … = S4 m fun p q r s => z p s * z q r * Γ s p q r
      simp only [lin, map_sum, map_smul, LinearMap.sum_apply, LinearMap.smul_apply, smul_eq_mul, mul_sum]
      --> ⊢ ∑ x ∈ range m, ∑ x_1 ∈ range m, ∑ x_2 ∈ range m, ∑ i ∈ range m, z x_1 x_2 * (z x i * (tw ((rk (φ i)) (φ x))) ((rk (φ x_1)) (φ x_2))) = …
      exact S4_congr fun _ _ _ _ _ _ _ _ => by unfold Γ; /-> x✝⁷ : ℕ;  x✝⁶ : x✝⁷ < m;  x✝⁵ : ℕ;  x✝⁴ : x✝⁵ < m;  x✝³ : ℕ;  x✝² : x✝³ < m;  x✝¹ : ℕ;  x✝ : x✝¹ < m  ⊢ z x✝⁵ x✝³ * (z x✝⁷ x✝¹ * (tw ((rk (φ x✝¹)) (φ x✝⁷))) ((rk (φ x✝⁵)) (φ x✝³))) = z x✝⁷ x✝¹ * z x✝⁵ x✝³ * (tw ((rk (φ x✝¹)) (φ x✝⁷))) ((rk (φ x✝⁵)) (φ x✝³)) -/ ring
    simp only [sum_add_distrib, ← mul_sum _ _ (2 : ℝ), a, b, S4, add_mul, mul_assoc]
  --> f : S
  --> ⊢ 3 * ∑ k ∈ range m, ∑ l ∈ range m, (ip (φ k)) (φ l) * ((ip (lin m (z k) φ)) f * (ip (lin m (z l) φ)) f) = qf m (fun p q => 3 * ∑ r ∈ range m, z r p * z r q) f
  · rw [qf_mul, ← qf_fac]; congr 1; refine scongr fun p hp => ?_
    --> p : ℕ;  hp : p < m
    --> ⊢ ∑ l ∈ range m, (ip (φ p)) (φ l) * ((ip (lin m (z p) φ)) f * (ip (lin m (z l) φ)) f) = (ip (lin m (z p) φ)) f * (ip (lin m (z p) φ)) f
    rw [scongr fun q hq => by rw [facts.on p hp q hq], sum_dl hp]
lemma active : Ge (z0 * nrm + S4 m fun p q r s => cT p q r s * Γ p q r s) (qf m z1) := by
  have cD := condD (Y := ZD) facts.f_dqg.2 fun k => Ad.rank (φ 0) (φ k)
  --> cD : 0 ≤ S4 m fun p q r s => ZD p q r s * (tw ((rk (φ p)) (φ 0) * (rk (φ 0)) (φ q))) ((rk (φ r)) (φ 0) * (rk (φ 0)) (φ s))
  simp only [show ∀ f g, rk f (φ 0) * rk (φ 0) g = rk f g from fun _ _ => by ext1; simp [φ00]] at cD
  --> cD : 0 ≤ S4 m fun p q r s => ZD p q r s * (tw ((rk (φ p)) (φ q))) ((rk (φ r)) (φ s))
  refine ((((Ge.sum (n := dim 19) fun k _ => condZ (fun p q => zdat 0 (m * p + q) k) (zdat 0 (m * m) k)).add
    (Ge.sum (n := dim 19) fun k _ => condZ1 fun p q => zdat 1 (m * p + q) k)).add condA).add (Ge.pt cD fun _ => le_rfl)).mono (le_of_eq ?_) fun f => le_of_eq ?_
  · rw [sum_add_distrib, sum_neg_distrib, S4_sum, S4_sum, ← sum_mul]; simp only [add_assoc]; refine congrArg₂ _ rfl ?_
    --> ⊢ (S4 m fun p q r s => ∑ k ∈ range (dim 19), zdat 0 (m * q + p) k * zdat 0 (m * r + s) k * Γ p q r s) + ((-S4 m fun p q r s => ∑ k ∈ range (dim 19), (2 * (zdat 1 (m * s + p) k * zdat 1 (m * r + q) k) + zdat 1 (m * q + p) k * zdat 1 (m * r + s) k) * Γ p q r s) + ((-S4 m fun p q r s => ZA p q * dl r s * Γ p q r s) + S4 m fun p q r s => ZD p q r s * (tw ((rk (φ p)) (φ q))) ((rk (φ r)) (φ s)))) = …
    simp only [S4, ← sum_neg_distrib (s := range m), ← sum_add_distrib (s := range m)]
    refine S4_congr fun _ _ _ _ _ _ _ _ => ?_
    --> x✝⁷ : ℕ;  x✝⁶ : x✝⁷ < m;  x✝⁵ : ℕ;  x✝⁴ : x✝⁵ < m;  x✝³ : ℕ;  x✝² : x✝³ < m;  x✝¹ : ℕ;  x✝ : x✝¹ < m
    --> ⊢ ∑ k ∈ range (dim 19), zdat 0 (m * x✝⁵ + x✝⁷) k * zdat 0 (m * x✝³ + x✝¹) k * Γ x✝⁷ x✝⁵ x✝³ x✝¹ + (-∑ k ∈ range (dim 19), (2 * (zdat 1 (m * x✝¹ + x✝⁷) k * zdat 1 (m * x✝³ + x✝⁵) k) + zdat 1 (m * x✝⁵ + x✝⁷) k * zdat 1 (m * x✝³ + x✝¹) k) * Γ x✝⁷ x✝⁵ x✝³ x✝¹ + (-(ZA x✝⁷ x✝⁵ * dl x✝³ x✝¹ * Γ x✝⁷ x✝⁵ x✝³ x✝¹) + ZD x✝⁷ x✝⁵ x✝³ x✝¹ * (tw ((rk (φ x✝⁷)) (φ x✝⁵))) ((rk (φ x✝³)) (φ x✝¹)))) = cT x✝⁷ x✝⁵ x✝³ x✝¹ * Γ x✝⁷ x✝⁵ x✝³ x✝¹
    simp only [← sum_mul, sum_add_distrib, ← mul_sum, ZD, Z4, ZZ, Γ]; ring
  --> f : S
  --> ⊢ ∑ k ∈ range (dim 19), qf m (fun p q => 2 * (zdat 0 (m * m) k * zdat 0 (m * p + q) k) + ∑ r ∈ range m, zdat 0 (m * r + p) k * zdat 0 (m * r + q) k) f + ∑ k ∈ range (dim 19), qf m (fun p q => 3 * ∑ r ∈ range m, zdat 1 (m * r + p) k * zdat 1 (m * r + q) k) f + 17 * qf m ZA f + 0 = qf m z1 f
  · simp only [← qf_sum, ← qf_mul, ← qf_add, add_zero]; refine qf_congr (fun _ _ _ _ => ?_) f
    --> x✝³ : ℕ;  x✝² : x✝³ < m;  x✝¹ : ℕ;  x✝ : x✝¹ < m
    --> ⊢ ∑ k ∈ range (dim 19), (2 * (zdat 0 (m * m) k * zdat 0 (m * x✝³ + x✝¹) k) + ∑ r ∈ range m, zdat 0 (m * r + x✝³) k * zdat 0 (m * r + x✝¹) k) + ∑ k ∈ range (dim 19), 3 * ∑ r ∈ range m, zdat 1 (m * r + x✝³) k * zdat 1 (m * r + x✝¹) k + 17 * ZA x✝³ x✝¹ = z1 x✝³ x✝¹
    simp only [z1, Z4, ZZ, sum_add_distrib, ← mul_sum, sum_comm (s := range m)]; ring
lemma bathtub : Ge (2 * (∑ i ∈ range m, MP i i) * nrm) fun f => -1 * qf m MP f := by
  refine (Ge.sum (n := dim 20) fun k _ => condP (lin m (LP · k) φ)).mono (le_of_eq ?_) fun f => le_of_eq ?_
  --> ⊢ ∑ k ∈ range (dim 20), 2 * (ip (lin m (fun x => LP x k) φ)) (lin m (fun x => LP x k) φ) * nrm = (2 * ∑ i ∈ range m, MP i i) * nrm
  · simp only [facts.norm facts.mP, ← sum_mul, ← mul_sum, MP]; /-> ⊢ (2 * ∑ i ∈ range (dim 20), ∑ p ∈ range m, LP p i * LP p i) * nrm = (2 * ∑ i ∈ range m, ∑ k ∈ range (dim 20), LP i k * LP i k) * nrm -/ rw [sum_comm]
  --> f : S
  --> ⊢ ∑ k ∈ range (dim 20), -1 * ((ip (lin m (fun x => LP x k) φ)) f * (ip (lin m (fun x => LP x k) φ)) f) = -1 * qf m MP f
  · rw [← mul_sum, qf_fac]; /-> ⊢ -1 * qf m (fun p q => ∑ k ∈ range (dim 20), LP p k * LP q k) f = -1 * qf m MP f -/ rfl
end Win

/-! ## Comparing the Coulomb potentials with sums of Gaussians -/
open State (ψ facts)
section Coulomb
variable [State]
lemma rad0 : rad 0 = 0 := by simp [rad]
lemma rad_nn (i) : 0 ≤ rad i := by unfold rad; /-> ⊢ 0 ≤ if i = 0 then 0 else rexp (par 8 + par 9 * ↑i) -/ split_ifs <;> positivity
lemma ker_le {r : ℝ} (h : 0 < r) : ∑ s ∈ range nK, kc s * exp (-ka s * r ^ 2) ≤ 1 / r := by
  obtain ⟨-, p, a, b⟩ := facts.f_ker
  --> p : ∀ s < nK, 0 < ka s ∧ 0 < kw s ∧ 0 < kt s
  --> a : ∀ i < nR, rad (i + 1) * ∑ s ∈ range nK, kc s * rexp (-ka s * rad i ^ 2) ≤ 1
  --> b : ∑ s ∈ range nK, kc s / ka s ≤ rad nR
  rcases le_or_gt r (rad nR) with c | c
  --> c : r ≤ rad nR
  · obtain ⟨i, hi, l, u⟩ := find_cell rad (rad0 ▸ h) c
    --> i : ℕ;  hi : i < nR;  l : rad i < r;  u : r ≤ rad (i + 1)
    refine (sle fun s hs => ?_).trans (((le_div_iff₀' (h.trans_le u)).2 (a i hi)).trans (by gcongr))
    --> s : ℕ;  hs : s < nK  ⊢ kc s * rexp (-ka s * r ^ 2) ≤ kc s * rexp (-ka s * rad i ^ 2)
    obtain ⟨_, _, _⟩ := p s hs; have := rad_nn i
    --> left✝¹ : 0 < ka s;  left✝ : 0 < kw s;  right✝ : 0 < kt s;  this : 0 ≤ rad i
    simp only [kc, neg_mul]; /-> ⊢ 2 * kw s * kt s ^ 3 * rexp (-(ka s * r ^ 2)) ≤ 2 * kw s * kt s ^ 3 * rexp (-(ka s * rad i ^ 2)) -/ gcongr
  --> c : rad nR < r
  · calc _ ≤ (∑ s ∈ range nK, kc s / ka s) / r ^ 2 := by
          rw [sum_div]; refine sle fun s hs => ?_; obtain ⟨_, _, _⟩ := p s hs
          --> s : ℕ;  hs : s < nK;  left✝¹ : 0 < ka s;  left✝ : 0 < kw s;  right✝ : 0 < kt s
          --> ⊢ kc s * rexp (-ka s * r ^ 2) ≤ kc s / ka s / r ^ 2
          rw [div_div, neg_mul, exp_neg, div_eq_mul_inv, kc]; gcongr; /-> ⊢ ka s * r ^ 2 ≤ rexp (ka s * r ^ 2) -/ linarith [add_one_le_exp (ka s * r ^ 2)]
      _ ≤ r / r ^ 2 := by gcongr; /-> ⊢ ∑ s ∈ range nK, kc s / ka s ≤ r -/ linarith
      _ = _ := by field_simp
lemma nuc_le {n} (hn : n < 2) {r : ℝ} (h : 0 ≤ r) : 1 / r ≤ ne1 n / r ^ 2 + ne0 n + ∑ j ∈ range nN, nuc n j * exp (-nua n j * r ^ 2) := by
  obtain ⟨p1, p0, p, a⟩ := facts.f_nuc n hn
  --> p1 : 0 < ne1 n;  p0 : 1 ≤ ne0 n * rad nR;  p : ∀ j < nN, 0 < nua n j ∧ 0 ≤ nuc n j
  --> a : ∀ i < nR, 1 / rad (i + 1) ≤ ne1 n / rad (i + 1) ^ 2 ∨ 0 < rad i ∧ 1 / rad i ≤ ne1 n / rad (i + 1) ^ 2 + ne0 n + ∑ j ∈ range nN, nuc n j * rexp (-nua n j * rad (i + 1) ^ 2)
  have R := facts.f_ker.1
  --> R : 0 < rad nR
  have q0 : 0 < ne0 n := by nlinarith
  have s : 0 ≤ ∑ j ∈ range nN, nuc n j * exp (-nua n j * r ^ 2) := snn fun j hj => mul_nonneg (p j hj).2 (exp_pos _).le
  have q1 : 0 ≤ ne1 n / r ^ 2 := by positivity
  rcases h.eq_or_lt with rfl | h
  --> h : 0 ≤ 0;  s : 0 ≤ ∑ j ∈ range nN, nuc n j * rexp (-nua n j * 0 ^ 2);  q1 : 0 ≤ ne1 n / 0 ^ 2
  --> ⊢ 1 / 0 ≤ ne1 n / 0 ^ 2 + ne0 n + ∑ j ∈ range nN, nuc n j * rexp (-nua n j * 0 ^ 2)
  · rw [div_zero]; /-> ⊢ 0 ≤ ne1 n / 0 ^ 2 + ne0 n + ∑ j ∈ range nN, nuc n j * rexp (-nua n j * 0 ^ 2) -/ linarith
  --> h : 0 < r
  rcases le_or_gt r (rad nR) with c | c
  --> c : r ≤ rad nR
  · obtain ⟨i, hi, l, u⟩ := find_cell rad (rad0 ▸ h) c
    --> i : ℕ;  hi : i < nR;  l : rad i < r;  u : r ≤ rad (i + 1)
    have := h.trans_le u
    --> this : 0 < rad (i + 1)
    rcases a i hi with b | ⟨b, d⟩
    --> b : 1 / rad (i + 1) ≤ ne1 n / rad (i + 1) ^ 2
    · have : 1 / r ≤ ne1 n / r ^ 2 := by field_simp at b ⊢; /-> b : rad (i + 1) ≤ ne1 n  ⊢ r ≤ ne1 n -/ linarith
      linarith
    --> b : 0 < rad i
    --> d : 1 / rad i ≤ ne1 n / rad (i + 1) ^ 2 + ne0 n + ∑ j ∈ range nN, nuc n j * rexp (-nua n j * rad (i + 1) ^ 2)
    · refine le_trans (by gcongr) (d.trans (add_le_add (by gcongr) (sle fun j hj => ?_)))
      --> j : ℕ;  hj : j < nN
      --> ⊢ nuc n j * rexp (-nua n j * rad (i + 1) ^ 2) ≤ nuc n j * rexp (-nua n j * r ^ 2)
      obtain ⟨_, _⟩ := p j hj; simp only [neg_mul]; /-> left✝ : 0 < nua n j;  right✝ : 0 ≤ nuc n j  ⊢ nuc n j * rexp (-(nua n j * rad (i + 1) ^ 2)) ≤ nuc n j * rexp (-(nua n j * r ^ 2)) -/ gcongr
  --> c : rad nR < r
  · have : 1 / r ≤ ne0 n := by field_simp; /-> ⊢ 1 ≤ r * ne0 n -/ nlinarith
    linarith
lemma theta {s d} (hs : s < nK) (hd : d < 3) (x) : ∑ i ∈ range (ln s d), g1 (4 * ka s) (lz s d i) x ≤ kt s := by
  obtain ⟨a, b, c, e⟩ := facts.f_theta s hs d hd
  --> a : 0 < lh s d;  b : ∀ i < ln s d, l0 s d ≤ lz s d i ∧ lz s d i ≤ l0 s d + lh s d * ↑nT
  --> c : ∑ i ∈ range (ln s d), (g1 (4 * ka s) (lz s d i) (l0 s d) + g1 (4 * ka s) (lz s d i) (l0 s d + lh s d * ↑nT)) ≤ kt s
  --> e : ∀ j < nT + 1, ∑ i ∈ range (ln s d), up (4 * ka s) (lz s d i) (l0 s d + lh s d * ↑j) (lh s d) ≤ kt s
  have p := mul_pos four_pos (facts.f_ker.2.1 s hs).1
  --> p : 0 < 4 * ka s
  by_cases h : l0 s d < x ∧ x ≤ l0 s d + lh s d * nT
  --> h : l0 s d < x ∧ x ≤ l0 s d + lh s d * ↑nT
  · obtain ⟨j, hj, k⟩ := find_cell (fun j => l0 s d + lh s d * j) (by simpa using h.1) h.2
    --> j : ℕ;  hj : j < nT;  k : l0 s d + lh s d * ↑j < x ∧ x ≤ l0 s d + lh s d * ↑(j + 1)
    obtain ⟨t, t0, t1, rfl, -⟩ := itp_par k
    --> t : ℝ;  t0 : 0 ≤ t;  t1 : 0 ≤ 1 - t
    --> h : l0 s d < l0 s d + lh s d * ↑j + t * (l0 s d + lh s d * ↑(j + 1) - (l0 s d + lh s d * ↑j)) ∧ l0 s d + lh s d * ↑j + t * (l0 s d + lh s d * ↑(j + 1) - (l0 s d + lh s d * ↑j)) ≤ l0 s d + lh s d * ↑nT
    --> k : l0 s d + lh s d * ↑j < l0 s d + lh s d * ↑j + t * (l0 s d + lh s d * ↑(j + 1) - (l0 s d + lh s d * ↑j)) ∧ l0 s d + lh s d * ↑j + t * (l0 s d + lh s d * ↑(j + 1) - (l0 s d + lh s d * ↑j)) ≤ l0 s d + lh s d * ↑(j + 1)
    --> ⊢ ∑ i ∈ range (ln s d), g1 (4 * ka s) (lz s d i) (l0 s d + lh s d * ↑j + t * (l0 s d + lh s d * ↑(j + 1) - (l0 s d + lh s d * ↑j))) ≤ kt s
    refine (sle fun i _ => g1_up (h := lh s d) (h' := lh s d) _ p t0 t1 (k.1.le.trans k.2) (by push_cast; linarith) (by push_cast; linarith)).trans ?_
    --> ⊢ ∑ i ∈ range (ln s d), ((1 - t) * up (4 * ka s) (lz s d i) (l0 s d + lh s d * ↑j) (lh s d) + t * up (4 * ka s) (lz s d i) (l0 s d + lh s d * ↑(j + 1)) (lh s d)) ≤ kt s
    grw [sum_add_distrib, ← mul_sum, ← mul_sum, e j (by omega), e (j + 1) (by omega)]; /-> ⊢ (1 - t) * kt s + t * kt s ≤ kt s -/ linarith
  --> h : ¬(l0 s d < x ∧ x ≤ l0 s d + lh s d * ↑nT)
  · exact (sle fun i hi => g1_out p (b i hi) h).trans c
lemma kernel {x y : Space} (h : x ≠ y) : 2 * ∑ w ∈ range nW, kw (ws w) * (VGa w x * VGa w y) ≤ 1 / ‖x - y‖ := by
  refine le_trans ?_ (ker_le (norm_sub_pos_iff.2 h))
  --> ⊢ 2 * ∑ w ∈ range nW, kw (ws w) * ((VGa w) x * (VGa w) y) ≤ ∑ s ∈ range nK, kc s * rexp (-ka s * ‖x - y‖ ^ 2)
  let f (p : Σ _ : ℕ, Fin 3 → ℕ) := 2 * kw p.1 * (∏ d : Fin 3, g1 (4 * ka p.1) (lz p.1 d (p.2 d)) ((x d + y d) / 2)) * exp (-ka p.1 * ‖x - y‖ ^ 2)
  let e (w) : Σ _ : ℕ, Fin 3 → ℕ := ⟨ws w, fun d => wi w d⟩
  calc _ = ∑ p ∈ (range nW).image e, f p := by
        rw [sum_image, mul_sum]
        --> ⊢ ∑ i ∈ range nW, 2 * (kw (ws i) * ((VGa i) x * (VGa i) y)) = ∑ x ∈ range nW, f (e x)
        · refine scongr fun w hw => ?_
          --> w : ℕ;  hw : w < nW  ⊢ 2 * (kw (ws w) * ((VGa w) x * (VGa w) y)) = f (e w)
          simp only [f, e, VGa, VA, if_pos hw, gau_apply (mul_pos two_pos (ka_pos hw)), VZ, EuclideanSpace.norm_sq_eq, Fin.sum_univ_three, Fin.prod_univ_three, g1, mul_assoc, ← exp_add]
          congr 3; simp; ring
        --> ⊢ Set.InjOn e ↑(range nW)
        · intro v hv w hw k
          --> v : ℕ;  hv : v ∈ ↑(range nW);  w : ℕ;  hw : w ∈ ↑(range nW);  k : e v = e w  ⊢ v = w
          have a := congrArg (·.1) k; have b := congrArg (·.2 0) k; have c := congrArg (·.2 1) k; have d := congrArg (·.2 2) k
          --> a : (e v).fst = (e w).fst;  b : (e v).snd 0 = (e w).snd 0;  c : (e v).snd 1 = (e w).snd 1
          --> d : (e v).snd 2 = (e w).snd 2
          simp [e] at a b c d hv hw
          --> a : ws v = ws w;  b : wi v 0 = wi w 0;  c : wi v 1 = wi w 1;  d : wi v 2 = wi w 2;  hv : v < nW
          --> hw : w < nW
          have := (facts.f_lat v hv).2.2 w; have := (facts.f_lat w hw).2.2 v; /-> this✝ : w < v → ws w ≠ ws v ∨ wi w 0 ≠ wi v 0 ∨ wi w 1 ≠ wi v 1 ∨ wi w 2 ≠ wi v 2;  this : v < w → ws v ≠ ws w ∨ wi v 0 ≠ wi w 0 ∨ wi v 1 ≠ wi w 1 ∨ wi v 2 ≠ wi w 2 -/ omega
    _ ≤ ∑ p ∈ (range nK).sigma fun s => Fintype.piFinset fun d : Fin 3 => range (ln s d), f p := by
        refine sum_le_sum_of_subset_of_nonneg (image_subset_iff.2 fun w hw => ?_) fun p hp _ => ?_
        --> w : ℕ;  hw : w ∈ range nW
        --> ⊢ e w ∈ (range nK).sigma fun s => Fintype.piFinset fun d => range (ln s ↑d)
        · have := facts.f_lat w (mem_range.1 hw); /-> this : ws w < nK ∧ (∀ d < 3, wi w d < ln (ws w) d) ∧ ∀ v < w, ws v ≠ ws w ∨ wi v 0 ≠ wi w 0 ∨ wi v 1 ≠ wi w 1 ∨ wi v 2 ≠ wi w 2 -/ simp [e, this.1, this.2.1]
        --> p : (_ : ℕ) × (Fin 3 → ℕ)
        --> hp : p ∈ (range nK).sigma fun s => Fintype.piFinset fun d => range (ln s ↑d)
        --> x✝ : p ∉ image e (range nW)  ⊢ 0 ≤ f p
        · have := (facts.f_ker.2.1 _ (mem_range.1 (mem_sigma.1 hp).1)).2.1
          --> this : 0 < kw p.fst
          simp only [f, g1]; /-> ⊢ 0 ≤ (2 * kw p.fst * ∏ d, rexp (-(4 * ka p.fst) * ((x.ofLp d + y.ofLp d) / 2 - lz p.fst (↑d) (p.snd d)) ^ 2)) * rexp (-ka p.fst * ‖x - y‖ ^ 2) -/ positivity
    _ ≤ _ := by
        rw [sum_sigma]; refine sle fun s hs => ?_
        --> s : ℕ;  hs : s < nK
        --> ⊢ ∑ s_1 ∈ Fintype.piFinset fun d => range (ln s ↑d), f ⟨s, s_1⟩ ≤ kc s * rexp (-ka s * ‖x - y‖ ^ 2)
        have := (facts.f_ker.2.1 s hs).2.1
        --> this : 0 < kw s
        simp only [f, ← sum_mul, ← mul_sum, kc]; gcongr
        --> ⊢ ∑ i ∈ …, ∏ x_1, g1 (4 * ka s) (lz s (↑x_1) (i x_1)) ((x.ofLp x_1 + y.ofLp x_1) / 2) ≤ kt s ^ 3
        rw [← prod_univ_sum _ fun (d : Fin 3) i => g1 (4 * ka s) (lz s d i) ((x d + y d) / 2), ← Fin.prod_const]
        --> ⊢ ∏ i, ∑ j ∈ range (ln s ↑i), g1 (4 * ka s) (lz s (↑i) j) ((x.ofLp i + y.ofLp i) / 2) ≤ ∏ _i, kt s
        exact prod_le_prod (fun _ _ => snn fun _ _ => (g1_pos ..).le) fun d _ => theta hs d.2 _
lemma hi_iv (A B : V) : HI (fun x => A.1 x * B.1 x) (iv A B) := ⟨WNN.int2 _ _, (iv_def _ _).symm⟩
lemma ee_bound : ∃ v, HI (fun x : Cfg => ∑ i, ∑ j ∈ Iio i, 1 / ‖x i - x j‖ * ψ.f x ^ 2) v ∧ vee ≤ v := by
  have a : Integrable fun x : Cfg => ∑ i, ∑ j ∈ Iio i, 1 / ‖x i - x j‖ * ψ.f x ^ 2 :=
    integrable_finset_sum _ fun i _ => integrable_finset_sum _ fun j hj => coul_int ψ i (by fun_prop) fun x k t => by simp [dir, (mem_Iio.1 hj).ne]; /-> i : Fin 18;  x✝ : i ∈ univ;  j : Fin 18;  hj : j ∈ Iio i;  x : Cfg;  k : Fin 3;  t : ℝ  ⊢ x i + t • ek k - x j = x i - x j + t • ek k -/ abel
  have b : HI (fun x : Cfg => ∑ i, ∑ j ∈ univ.erase i, (∑ w ∈ range nW, kw (ws w) * (VGa w (x i) * VGa w (x j))) * ψ.f x ^ 2) vee := by
    simp only [vee, tw_eq (.pot _) (.pot _), tw0, mul_sum, sum_mul, sum_comm (s := range nW)]
    --> ⊢ HI (fun x => ∑ x_1, ∑ x_2 ∈ univ.erase x_1, ∑ i ∈ range nW, kw (ws i) * ((VGa i) (x x_1) * (VGa i) (x x_2)) * ψ.f x ^ 2) (∑ x, ∑ y ∈ univ.erase x, ∑ x_1 ∈ range nW, kw (ws x_1) * (iv Ψ) ((mo (VGa x_1) x) ((mo (VGa x_1) y) Ψ)))
    exact .sum _ fun i => .sum _ fun j => .sum _ fun w => ((hi_iv _ _).mul _).eq (fun x => by simp only [mo_apply, Ψ_apply]; ring) rfl
  refine ⟨_, ⟨a, rfl⟩, b.2 ▸ integral_mono_ae b.1 a ?_⟩
  --> ⊢ (fun x => ∑ i, ∑ j ∈ univ.erase i, (∑ w ∈ range nW, kw (ws w) * ((VGa w) (x i) * (VGa w) (x j))) * ψ.f x ^ 2) ≤ᵐ[volume] fun x => …
  have n : ∀ᵐ x : Cfg, ∀ i j, i ≠ j → x i ≠ x j := by
    simp only [ae_all_iff]; intro i j h
    --> i j : Fin 18;  h : i ≠ j  ⊢ ∀ᵐ (a : Cfg), a i ≠ a j
    have := Measure.addHaar_submodule (volume : Measure Cfg) (LinearMap.eqLocus (LinearMap.proj (R := ℝ) i) (LinearMap.proj j)) fun e => by
      --> e : (LinearMap.proj i).eqLocus (LinearMap.proj j) = ⊤  ⊢ False
      simpa [dir, ek, h.symm] using Submodule.eq_top_iff'.1 e (dir i 0)
    --> this : volume ↑((LinearMap.proj i).eqLocus (LinearMap.proj j)) = 0
    exact measure_eq_zero_iff_ae_notMem.1 this
  filter_upwards [n] with x n
  --> x : Cfg;  n : ∀ (i j : Fin 18), i ≠ j → x i ≠ x j
  --> ⊢ ∑ i, ∑ j ∈ univ.erase i, (∑ w ∈ range nW, kw (ws w) * ((VGa w) (x i) * (VGa w) (x j))) * ψ.f x ^ 2 ≤ ∑ i, ∑ j < i, 1 / ‖x i - x j‖ * ψ.f x ^ 2
  have e (i : Fin 18) (f : Fin 18 → ℝ) : ∑ j ∈ univ.erase i, f j = ∑ j ∈ Ioi i, f j + ∑ j ∈ Iio i, f j := by
    rw [← compl_singleton, ← Ioi_disjUnion_Iio, sum_disjUnion]
  simp only [e, sum_add_distrib]
  --> ⊢ ∑ x_1, ∑ j > x_1, (∑ w ∈ range nW, kw (ws w) * ((VGa w) (x x_1) * (VGa w) (x j))) * ψ.f x ^ 2 + ∑ x_1, ∑ j < x_1, (∑ w ∈ range nW, kw (ws w) * ((VGa w) (x x_1) * (VGa w) (x j))) * ψ.f x ^ 2 ≤ …
  rw [sum_comm' (t := Ioi) (t' := univ) (s' := Iio) (by simp)]
  --> ⊢ ∑ y, ∑ x_1 < y, (∑ w ∈ range nW, kw (ws w) * ((VGa w) (x x_1) * (VGa w) (x y))) * ψ.f x ^ 2 + … ≤ …
  simp only [← sum_add_distrib (ι := Fin 18)]
  --> ⊢ ∑ x_1, ∑ x_2 < x_1, ((∑ w ∈ range nW, kw (ws w) * ((VGa w) (x x_2) * (VGa w) (x x_1))) * ψ.f x ^ 2 + (∑ w ∈ range nW, kw (ws w) * ((VGa w) (x x_1) * (VGa w) (x x_2))) * ψ.f x ^ 2) ≤ …
  refine sum_le_sum fun i _ => sum_le_sum fun j hj => ?_
  --> i : Fin 18;  x✝ : i ∈ univ;  j : Fin 18;  hj : j ∈ Iio i
  --> ⊢ (∑ w ∈ range nW, kw (ws w) * ((VGa w) (x j) * (VGa w) (x i))) * ψ.f x ^ 2 + (∑ w ∈ range nW, kw (ws w) * ((VGa w) (x i) * (VGa w) (x j))) * ψ.f x ^ 2 ≤ 1 / ‖x i - x j‖ * ψ.f x ^ 2
  grw [← kernel (n i j (mem_Iio.1 hj).ne')]; simp only [mul_comm (VGa _ (x j)) (VGa _ (x i))]; /-> ⊢ (∑ x_1 ∈ range nW, kw (ws x_1) * ((VGa x_1) (x i) * (VGa x_1) (x j))) * ψ.f x ^ 2 + … ≤ (2 * ∑ w ∈ range nW, kw (ws w) * ((VGa w) (x i) * (VGa w) (x j))) * ψ.f x ^ 2 -/ linarith
lemma ne_bound : ∃ u v, Rp vne u ∧ HI (fun x : Cfg => ∑ i, ∑ n ∈ range 4, ZN n * (1 / ‖x i - pt (RN n)‖ * ψ.f x ^ 2)) v ∧
    v + u ≤ 4 * (∑ n ∈ range 4, ZN n * ne1 (n / 2)) * ∑ i, ψ.T i + 18 * (∑ n ∈ range 4, ZN n * ne0 (n / 2)) * nrm := by
  have l (i n) (x : Cfg) (k) (t : ℝ) : (x + t • dir i k) i - pt (RN n) = x i - pt (RN n) + t • ek k := by simp [dir]; /-> ⊢ x i + t • ek k - pt (RN n) = x i - pt (RN n) + t • ek k -/ abel
  have c (i n) := coul_int ψ i (y := fun x => x i - pt (RN n)) (by fun_prop) (l i n)
  --> c : ∀ (i : Fin 18) (n : ℕ), Integrable (fun x => 1 / ‖x i - pt (RN n)‖ * ψ.f x ^ 2) volume
  refine ⟨_, _, Rp.sum _ fun k => ((Lf.pot _).rp .one).mul _, .sum _ fun i => .sum _ fun n => HI.mul ⟨c i n, rfl⟩ _, ?_⟩
  --> ⊢ (∑ i, ∑ i_1 ∈ range 4, ZN i_1 * ∫ (x : Cfg), 1 / ‖x i - pt (RN i_1)‖ * ψ.f x ^ 2) + ∑ k ∈ range (4 * nN), cn k * ∑ i, (iv ((mo (VGa (nW + nW + k)) i) Ψ)) ((1 i) Ψ) ≤ …
  refine le_trans (b := ∑ i, ∑ n ∈ range 4, (4 * (ZN n * ne1 (n / 2)) * ψ.T i + ZN n * ne0 (n / 2) * nrm)) ?_ (le_of_eq ?_)
  --> ⊢ … ≤ ∑ i, ∑ n ∈ range 4, (4 * (ZN n * ne1 (n / 2)) * ψ.T i + ZN n * ne0 (n / 2) * nrm)
  · simp only [mul_sum, sum_pair, sum_comm (s := range nN), sum_comm (s := range 4) (t := univ), ← sum_add_distrib]
    --> ⊢ ∑ x, ∑ x_1 ∈ range 4, ((ZN x_1 * ∫ (x_2 : Cfg), 1 / ‖x_2 x - pt (RN x_1)‖ * ψ.f x_2 ^ 2) + ∑ x_2 ∈ range nN, cn (4 * x_2 + x_1) * (iv ((mo (VGa (nW + nW + (4 * x_2 + x_1))) x) Ψ)) ((1 x) Ψ)) ≤ …
    refine sum_le_sum fun i _ => sle fun n hn => ?_
    --> i : Fin 18;  x✝ : i ∈ univ;  n : ℕ;  hn : n < 4
    --> ⊢ (ZN n * ∫ (x : Cfg), 1 / ‖x i - pt (RN n)‖ * ψ.f x ^ 2) + ∑ x ∈ range nN, cn (4 * x + n) * (iv ((mo (VGa (nW + nW + (4 * x + n))) i) Ψ)) ((1 i) Ψ) ≤ 4 * (ZN n * ne1 (n / 2)) * ψ.T i + ZN n * ne0 (n / 2) * nrm
    have h := hardy ψ i (y := fun x => x i - pt (RN n)) (by fun_prop) (l i n)
    --> h : Integrable (fun x => ψ.f x ^ 2 / ‖x i - pt (RN n)‖ ^ 2) volume ∧ ∫ (x : Cfg), ψ.f x ^ 2 / ‖x i - pt (RN n)‖ ^ 2 ≤ 4 * ψ.T i
    have n2 : n / 2 < 2 := by omega
    have p := facts.f_nuc _ n2
    --> p : 0 < ne1 (n / 2) ∧ 1 ≤ ne0 (n / 2) * rad nR ∧ (∀ j < nN, 0 < nua (n / 2) j ∧ 0 ≤ nuc (n / 2) j) ∧ ∀ i < nR, 1 / rad (i + 1) ≤ ne1 (n / 2) / rad (i + 1) ^ 2 ∨ 0 < rad i ∧ 1 / rad i ≤ ne1 (n / 2) / rad (i + 1) ^ 2 + ne0 (n / 2) + ∑ j ∈ range nN, nuc (n / 2) j * rexp (-nua (n / 2) j * rad (i + 1) ^ 2)
    have e (j) (hj : j < nN) (x) : VGa (nW + nW + (4 * j + n)) x = exp (-nua (n / 2) j * ‖x - pt (RN n)‖ ^ 2) := by
      rw [← gau_norm (p.2.2.1 j hj).1]; unfold VGa VA VZ
      simp only [show ¬nW + nW + (4 * j + n) < nW by omega, show ¬nW + nW + (4 * j + n) < nW + nW by omega, if_false, Nat.add_sub_cancel_left, pdiv hn, pmod hn]
    have k := HI.le ⟨c i n, rfl⟩ (((HI.mul ⟨h.1, rfl⟩ (ne1 (n / 2))).add ((hi_iv Ψ Ψ).mul (ne0 (n / 2)))).add
      (.sum (range nN) fun j => (hi_iv (mo (VGa (nW + nW + (4 * j + n))) i Ψ) Ψ).mul (nuc (n / 2) j))) fun x => by
        --> x : Cfg
        --> ⊢ 1 / ‖x i - pt (RN n)‖ * ψ.f x ^ 2 ≤ ne1 (n / 2) * (ψ.f x ^ 2 / ‖x i - pt (RN n)‖ ^ 2) + ne0 (n / 2) * (↑Ψ x * ↑Ψ x) + ∑ i_1 ∈ range nN, nuc (n / 2) i_1 * (↑((mo (VGa (nW + nW + (4 * i_1 + n))) i) Ψ) x * ↑Ψ x)
        grw [nuc_le n2 (norm_nonneg _), add_mul, sum_mul]; simp only [mo_apply, Ψ_apply]
        --> ⊢ (ne1 (n / 2) / ‖x i - pt (RN n)‖ ^ 2 + ne0 (n / 2)) * ψ.f x ^ 2 + ∑ i_1 ∈ range nN, nuc (n / 2) i_1 * rexp (-nua (n / 2) i_1 * ‖x i - pt (RN n)‖ ^ 2) * ψ.f x ^ 2 ≤ … + ne0 (n / 2) * (ψ.f x * ψ.f x) + ∑ i_1 ∈ range nN, nuc (n / 2) i_1 * ((VGa (nW + nW + (4 * i_1 + n))) (x i) * ψ.f x * ψ.f x)
        exact le_of_eq (congrArg₂ _ (by ring) (scongr fun j hj => by rw [e j hj]; /-> j : ℕ;  hj : j < nN  ⊢ nuc (n / 2) j * rexp (-nua (n / 2) j * ‖x i - pt (RN n)‖ ^ 2) * ψ.f x ^ 2 = nuc (n / 2) j * (rexp (-nua (n / 2) j * ‖x i - pt (RN n)‖ ^ 2) * ψ.f x * ψ.f x) -/ ring))
    --> k : ∫ (x : Cfg), 1 / ‖x i - pt (RN n)‖ * ψ.f x ^ 2 ≤ (ne1 (n / 2) * ∫ (x : Cfg), ψ.f x ^ 2 / ‖x i - pt (RN n)‖ ^ 2) + ne0 (n / 2) * (iv Ψ) Ψ + ∑ i_1 ∈ range nN, nuc (n / 2) i_1 * (iv ((mo (VGa (nW + nW + (4 * i_1 + n))) i) Ψ)) Ψ
    have := p.1; grw [h.2] at k
    --> k : … ≤ ne1 (n / 2) * (4 * ψ.T i) + ne0 (n / 2) * (iv Ψ) Ψ + …;  this : 0 < ne1 (n / 2)
    have z : 0 ≤ ZN n := by unfold ZN; /-> ⊢ 0 ≤ ↑(if n < 2 then 8 else 1) -/ positivity
    simp only [cn, pdiv hn, pmod hn, neg_mul, sum_neg_distrib, mul_assoc (ZN n), ← mul_sum, nrm, Pi.one_apply, Module.End.one_apply]
    --> ⊢ … + -(ZN n * ∑ i_1 ∈ range nN, nuc (n / 2) i_1 * (iv ((mo (VGa (nW + nW + (4 * i_1 + n))) i) Ψ)) Ψ) ≤ 4 * (ZN n * ne1 (n / 2)) * ψ.T i + ZN n * (ne0 (n / 2) * (iv Ψ) Ψ)
    linarith [mul_le_mul_of_nonneg_left k z]
  --> ⊢ ∑ i, ∑ n ∈ range 4, (4 * (ZN n * ne1 (n / 2)) * ψ.T i + ZN n * ne0 (n / 2) * nrm) = …
  · simp only [sum_add_distrib, ← sum_mul, ← mul_sum]; /-> ⊢ (4 * ∑ i ∈ range 4, ZN i * ne1 (i / 2)) * ∑ i, ψ.T i + (∑ i, ∑ i ∈ range 4, ZN i * ne0 (i / 2)) * nrm = (4 * ∑ i ∈ range 4, ZN i * ne1 (i / 2)) * ∑ i, ψ.T i + (18 * ∑ i ∈ range 4, ZN i * ne0 (i / 2)) * nrm -/ simp
lemma rp_kin : Rp (fun f => kin f f) (∑ i, ψ.T i) := by
  refine .of ψ.iT fun i x => ?_
  --> i : Fin 18;  x : Fin 18 → Space
  --> ⊢ ∫ (y : Space), ∑ k, ψ.d i k (update x i y) ^ 2 = (kin (sl i x)) (sl i x)
  rw [kin_def]; simp only [ip_def]; rw [← integral_finset_sum _ fun _ _ => int2 _ _]
  --> ⊢ … = ∫ (a : Space), ∑ i_1, ((dd i_1) (sl i x)) a * ((dd i_1) (sl i x)) a
  congr 1; ext y; refine sum_congr rfl fun k _ => ?_
  --> y : Space;  k : Fin 3;  x✝ : k ∈ univ
  --> ⊢ ψ.d i k (update x i y) ^ 2 = ((dd k) (sl i x)) y * ((dd k) (sl i x)) y
  have a := dd_line k (sl i x) y 0
  --> a : HasDerivAt (fun t => (sl i x) (y + t • ek k)) (((dd k) (sl i x)) (y + 0 • ek k)) 0
  have e (t : ℝ) : Function.update x i (y + t • ek k) = Function.update x i y + t • dir i k := by
    funext j; /-> j : Fin 18  ⊢ update x i (y + t • ek k) j = (update x i y + t • dir i k) j -/ by_cases h : j = i <;> simp [h, dir]
  simp only [sl_apply, e] at a
  --> a : HasDerivAt (fun t => ψ.f (update x i y + t • dir i k)) (((dd k) (sl i x)) (y + 0 • ek k)) 0
  rw [(ψ.line i k _).unique a]; /-> ⊢ ((dd k) (sl i x)) (y + 0 • ek k) ^ 2 = ((dd k) (sl i x)) y * ((dd k) (sl i x)) y -/ simp [sq]
lemma total (one : ∀ f, 0 ≤ th * kin f f + mu * ip f f + loc vx f + qf m M1 f) :
    (c0 - z0 - 2 * ∑ p ∈ range nH, cH p p - 2 * ∑ i ∈ range m, MP i i - 18 * mu - 18 * ∑ n ∈ range 4, ZN n * ne0 (n / 2)) * ∫ x, ψ.f x ^ 2 ≤
    ∫ x, (kinetic ψ.f x + potential ((List.range 4).map fun n => (ZN n, pt (RN n))) x * ψ.f x ^ 2) := by
  obtain ⟨e, e1, e2⟩ := ee_bound
  --> e : ℝ;  e1 : HI (fun x => ∑ i, ∑ j < i, 1 / ‖x i - x j‖ * ψ.f x ^ 2) e;  e2 : vee ≤ e
  obtain ⟨u, v, n1, n2, n3⟩ := ne_bound
  --> u v : ℝ;  n1 : Rp vne u
  --> n2 : HI (fun x => ∑ i, ∑ n ∈ range 4, ZN n * (1 / ‖x i - pt (RN n)‖ * ψ.f x ^ 2)) v
  --> n3 : v + u ≤ (4 * ∑ n ∈ range 4, ZN n * ne1 (n / 2)) * ∑ i, ψ.T i + (18 * ∑ n ∈ range 4, ZN n * ne0 (n / 2)) * nrm
  have cut {n} (h : n ≤ m) (A : ℕ → ℕ → ℝ) (f) : qf m (fun i j => if i < n ∧ j < n then A i j else 0) f = qf n A f := by
    rw [qf, sum_cut h fun i _ a => by simp [a.not_gt]]; refine scongr fun i hi => ?_
    --> i : ℕ;  hi : i < n
    --> ⊢ ∑ j ∈ range m, (if i < n ∧ j < n then A i j else 0) * ((ip (φ i)) f * (ip (φ j)) f) = ∑ j ∈ range n, A i j * ((ip (φ i)) f * (ip (φ j)) f)
    rw [sum_cut h fun i _ a => by simp [a.not_gt]]; /-> ⊢ ∑ i_1 ∈ range n, (if i < n ∧ i_1 < n then A i i_1 else 0) * ((ip (φ i)) f * (ip (φ i_1)) f) = … -/ exact scongr fun j hj => by simp [hi, hj]
  have k := ((((windows.add active).add bathtub).add (Ge.pt le_rfl one)).mono le_rfl (F' := fun f => th * kin f f + mu * ip f f + vne f) fun f => by
    --> f : S
    --> ⊢ vne f - (qf m c1 f + qf m MN f + qf nH cH f + loc vx f) + qf m z1 f + -1 * qf m MP f + (th * (kin f) f + mu * (ip f) f + loc vx f + qf m M1 f) ≤ th * (kin f) f + mu * (ip f) f + vne f
    unfold M1; simp only [qf_add, cut le_rfl, cut facts.f_orb.2.2.1, qf_sub]; linarith).fin (((rp_kin.mul th).add (rp_one.mul mu)).add n1)
  --> k : 0 ≤ (vee + (2 * ∑ p ∈ range nH, cH p p - c0) * nrm - S4 m fun p q r s => cT p q r s * Γ p q r s) + (z0 * nrm + S4 m fun p q r s => cT p q r s * Γ p q r s) + (2 * ∑ i ∈ range m, MP i i) * nrm + 0 + (th * ∑ i, ψ.T i + mu * (18 * nrm) + u)
  have : ∫ x, (kinetic ψ.f x + potential ((List.range 4).map fun n => (ZN n, pt (RN n))) x * ψ.f x ^ 2) = 1 / 2 * ∑ i, ψ.T i + (e + -1 * v) := by
    refine ((((HI.sum univ fun i => ⟨ψ.iT i, rfl⟩).mul (1 / 2)).add (e1.add (n2.mul (-1)))).eq (fun x => ?_) rfl).2
    --> x : Cfg
    --> ⊢ 1 / 2 * ∑ i, ∑ k, ψ.d i k x ^ 2 + (∑ i, ∑ j < i, 1 / ‖x i - x j‖ * ψ.f x ^ 2 + -1 * ∑ i, ∑ n ∈ range 4, ZN n * (1 / ‖x i - pt (RN n)‖ * ψ.f x ^ 2)) = …
    rw [kinetic, potential, mul_sum, mul_sum, sum_mul]; simp only [← sum_add_distrib]; refine sum_congr rfl fun i _ => ?_
    --> i : Fin 18;  x✝ : i ∈ univ
    --> ⊢ 1 / 2 * ∑ k, ψ.d i k x ^ 2 + (… + -1 * …) = ∑ k, (fderiv ℝ ψ.f x) (Pi.single i (EuclideanSpace.single k 1)) ^ 2 / 2 + (∑ j < i, 1 / ‖x i - x j‖ - (List.map (fun n => n.1 / ‖x i - n.2‖) …).sum) * ψ.f x ^ 2
    rw [← sum_div, ← sum_mul]; simp [List.range_succ, sum_range_succ, Tst.d, dir, ek]; ring
  rw [this, show ∫ x, ψ.f x ^ 2 = nrm by simp [nrm, iv_def, Ψ_apply, sq]]
  --> ⊢ … * nrm ≤ 1 / 2 * ∑ i, ψ.T i + (e + -1 * v)
  linarith [mul_le_mul_of_nonneg_right facts.f_fin.1 (show 0 ≤ ∑ i, ψ.T i by unfold Tst.T; /-> ⊢ 0 ≤ ∑ i, ∫ (x : Cfg), ∑ k, ψ.d i k x ^ 2 -/ positivity)]
end Coulomb
lemma claim (F : Facts) (one : ∀ f, 0 ≤ th * kin f f + mu * ip f f + loc vx f + qf m M1 f) : Claim (-158.6252) := by
  intro f a b c
  --> f : (Fin 18 → Space) → ℝ;  a : ContDiff ℝ (↑⊤) f;  b : HasCompactSupport f
  --> c : ∀ (i j : Fin 18), i ≠ j → (↑i < 9 ↔ ↑j < 9) → ∀ (x : Fin 18 → Space), f (x ∘ ⇑(Equiv.swap i j)) = -f x
  --> ⊢ (-158.6252 - nuclearRepulsion [(8, !₂[0, 1.3723, 0]), (8, !₂[0, -1.3723, 0]), (1, !₂[1.4882, 1.6879, 0.9944]), (1, !₂[-1.4882, -1.6879, 0.9944])]) * ∫ (x : Fin 18 → Space), f x ^ 2 ≤ ∫ (x : Fin 18 → Space), kinetic f x + potential [(8, !₂[0, 1.3723, 0]), (8, !₂[0, -1.3723, 0]), (1, !₂[1.4882, 1.6879, 0.9944]), (1, !₂[-1.4882, -1.6879, 0.9944])] x * f x ^ 2
  have e (z : ℕ → ℝ) : pt z = !₂[z 0, z 1, z 2] := by ext i; /-> i : Fin 3  ⊢ (pt z).ofLp i = !₂[z 0, z 1, z 2].ofLp i -/ fin_cases i <;> rfl
  have l : [((8 : ℝ), (!₂[0, 1.3723, 0] : Space)), (8, !₂[0, -1.3723, 0]), (1, !₂[1.4882, 1.6879, 0.9944]), (1, !₂[-1.4882, -1.6879, 0.9944])] = (List.range 4).map fun n => (ZN n, pt (RN n)) := by
    simp [List.range_succ, ZN, RN, e]
  rw [l]
  --> ⊢ (-158.6252 - nuclearRepulsion (List.map (fun n => (ZN n, pt (RN n))) (List.range 4))) * ∫ (x : Fin 18 → Space), f x ^ 2 ≤ ∫ (x : Fin 18 → Space), kinetic f x + potential (List.map (fun n => (ZN n, pt (RN n))) (List.range 4)) x * f x ^ 2
  refine le_trans (mul_le_mul_of_nonneg_right ?_ (by positivity)) (@total ⟨⟨f, a, b⟩, c, F⟩ one)
  --> ⊢ -158.6252 - … ≤ c0 - z0 - 2 * ∑ p ∈ range nH, cH p p - 2 * ∑ i ∈ range m, MP i i - 18 * mu - 18 * ∑ n ∈ range 4, ZN n * ne0 (n / 2)
  have r (a b) : ZN a * ZN b / ‖pt (RN a) - pt (RN b)‖ = rn a b := by simp [rn, EuclideanSpace.norm_eq, pt, sum_range]
  simp only [show List.range 4 = [0, 1, 2, 3] from rfl, List.map, nuclearRepulsion, r, List.sum_cons, List.sum_nil]
  --> ⊢ -158.6252 - (rn 0 1 + (rn 0 2 + (rn 0 3 + 0)) + (rn 1 2 + (rn 1 3 + 0) + (rn 2 3 + 0 + (0 + 0)))) ≤ …
  linarith [F.f_fin.2]

/-! ## The free Green function -/
section Green
open FourierTransform
def ch (ξ x : ℝ) : ℂ := Complex.exp ((-2 * π * (ξ * x) : ℝ) * Complex.I)
@[simp] lemma ch_norm (ξ x) : ‖ch ξ x‖ = 1 := Complex.norm_exp_ofReal_mul_I _
def ft (f : ℝ → ℝ) (ξ : ℝ) : ℂ := ∫ x, ch ξ x * f x
def Good (f : ℝ → ℝ) : Prop := Integrable f ∧ ∀ x, 0 ≤ f x ∧ f x ≤ 1
lemma ft_cont {f} (h : Good f) : Continuous (ft f) :=
  continuous_of_dominated (bound := fun x => ‖f x‖) (fun _ => (Continuous.aestronglyMeasurable (by unfold ch; fun_prop)).mul h.1.ofReal.1)
    (by simp) h.1.norm (ae_of_all _ fun _ => by unfold ch; /-> ⊢ Continuous fun x => Complex.exp (↑(-2 * π * (x * x✝)) * Complex.I) * ↑(f x✝) -/ fun_prop)
lemma parseval (e : S) : ∃ u : Space → ℂ, HI (fun ξ => ‖u ξ‖ ^ 2) (ip e e) ∧ HI (fun ξ => 4 * π ^ 2 * ‖ξ‖ ^ 2 * ‖u ξ‖ ^ 2) (kin e e) ∧
    ∀ f : Fin 3 → ℝ → ℝ, (∀ d, Good (f d)) → HI (fun ξ => ((∏ d, ft (f d) (ξ.ofLp d)) * u ξ).re) (∫ x : Space, (∏ d, f d (x d)) * e x) := by
  let c (e : S) : SchwartzMap Space ℂ := SchwartzMap.postcompCLM (𝕜 := ℝ) Complex.ofRealCLM e
  have ce (e x) : c e x = e x := rfl
  have p (e : S) : HI (fun ξ => ‖𝓕⁻ (c e) ξ‖ ^ 2) (ip e e) :=
    ⟨((𝓕⁻ (c e)).memLp (2 : ℕ)).integrable_norm_pow two_ne_zero, by rw [← SchwartzMap.integral_norm_sq_fourier, fourier_fourierInv_eq, ip_def]; /-> ⊢ ∫ (ξ : Space), ‖(c e) ξ‖ ^ 2 = ∫ (x : Space), e x * e x -/ simp [ce, sq]⟩
  refine ⟨_, p e, (HI.sum univ fun k => p (dd k e)).eq (fun ξ => ?_) (kin_def ..).symm, fun f h => ?_⟩
  --> ξ : Space  ⊢ ∑ i, ‖(𝓕⁻ (c ((dd i) e))) ξ‖ ^ 2 = 4 * π ^ 2 * ‖ξ‖ ^ 2 * ‖(𝓕⁻ (c e)) ξ‖ ^ 2
  · rw [EuclideanSpace.norm_sq_eq, mul_sum, sum_mul]; refine sum_congr rfl fun k _ => ?_
    --> k : Fin 3;  x✝ : k ∈ univ
    --> ⊢ ‖(𝓕⁻ (c ((dd k) e))) ξ‖ ^ 2 = 4 * π ^ 2 * ‖ξ.ofLp k‖ ^ 2 * ‖(𝓕⁻ (c e)) ξ‖ ^ 2
    have a : c (dd k e) = LineDeriv.lineDerivOp (ek k) (c e) := by
      ext x; /-> x : Space  ⊢ (c ((dd k) e)) x = (LineDeriv.lineDerivOp (ek k) (c e)) x -/ exact (congrArg (· (ek k)) (Complex.ofRealCLM.hasFDerivAt.comp x (e.hasFDerivAt x)).fderiv).symm
    have b : (inner ℝ · (ek k)).HasTemperateGrowth := by fun_prop
    rw [a, SchwartzMap.fourierInv_lineDerivOp_eq]; simp [b, mul_pow]; simp [ek, EuclideanSpace.inner_single_right]; /-> ⊢ 2 ^ 2 * π ^ 2 * (ξ.ofLp k ^ 2 * ‖(𝓕⁻ (c e)) ξ‖ ^ 2) = 4 * π ^ 2 * ξ.ofLp k ^ 2 * ‖(𝓕⁻ (c e)) ξ‖ ^ 2 -/ ring
  --> f : Fin 3 → ℝ → ℝ;  h : ∀ (d : Fin 3), Good (f d)
  --> ⊢ HI (fun ξ => ((∏ d, ft (f d) (ξ.ofLp d)) * (𝓕⁻ (c e)) ξ).re) (∫ (x : Space), (∏ d, f d (x.ofLp d)) * e x)
  have i : Integrable fun x : Space => ((∏ d, f d (x d) : ℝ) : ℂ) := (integrable_sep fun d => (h d).1).ofReal
  have a (ξ : Space) : ∏ d, ft (f d) (ξ d) = 𝓕 (fun x : Space => ((∏ d, f d (x d) : ℝ) : ℂ)) ξ := by
    simp only [ft]; rw [← int_sep, Real.fourier_eq']; congr 1; ext x
    --> x : Space
    --> ⊢ ∏ d, ch (ξ.ofLp d) (x.ofLp d) * ↑(f d (x.ofLp d)) = Complex.exp (↑(-2 * π * inner ℝ x ξ) * Complex.I) • ↑(∏ x_1, f x_1 (x.ofLp x_1))
    rw [prod_mul_distrib, PiLp.inner_apply, mul_sum, Complex.ofReal_sum, sum_mul, Complex.exp_sum, Complex.ofReal_prod]; /-> ⊢ (∏ x_1, ch (ξ.ofLp x_1) (x.ofLp x_1)) * ∏ x_1, ↑(f x_1 (x.ofLp x_1)) = (∏ x_1, Complex.exp (↑(-2 * π * inner ℝ (x.ofLp x_1) (ξ.ofLp x_1)) * Complex.I)) • ∏ i, ↑(f i (x.ofLp i)) -/ rfl
  simp only [a]
  --> ⊢ HI (fun ξ => (𝓕 (fun x => ↑(∏ x_1, f x_1 (x.ofLp x_1))) ξ * (𝓕⁻ (c e)) ξ).re) (∫ (x : Space), (∏ x_1, f x_1 (x.ofLp x_1)) * e x)
  generalize hF : (fun x : Space => ((∏ d, f d (x d) : ℝ) : ℂ)) = F at i
  --> F : Space → ℂ;  hF : (fun x => ↑(∏ d, f d (x.ofLp d))) = F;  i : Integrable F volume
  --> ⊢ HI (fun ξ => (𝓕 F ξ * (𝓕⁻ (c e)) ξ).re) (∫ (x : Space), (∏ x_1, f x_1 (x.ofLp x_1)) * e x)
  have j : Integrable fun ξ => 𝓕 F ξ * 𝓕⁻ (c e) ξ := (𝓕⁻ (c e)).integrable.bdd_mul
    (VectorFourier.fourierIntegral_continuous (L := innerₗ Space) continuous_fourierChar continuous_inner i).aestronglyMeasurable
    (ae_of_all _ (VectorFourier.norm_fourierIntegral_le_integral_norm _ _ _ _))
  have k : ∫ ξ, 𝓕 F ξ * 𝓕⁻ (c e) ξ = ∫ x, F x * 𝓕 (𝓕⁻ (c e)) x := by
    have := VectorFourier.integral_fourierIntegral_smul_eq_flip (L := innerₗ Space) continuous_fourierChar continuous_inner i ((𝓕⁻ (c e)).integrable (μ := volume))
    --> this : ∫ (ξ : Space), VectorFourier.fourierIntegral 𝐞 volume (innerₗ Space) F ξ • (𝓕⁻ (c e)) ξ ∂volume = ∫ (x : Space), F x • VectorFourier.fourierIntegral 𝐞 volume (innerₗ Space).flip (⇑(𝓕⁻ (c e))) x ∂volume
    rw [flip_innerₗ] at this; /-> this : … = ∫ (x : Space), F x • VectorFourier.fourierIntegral 𝐞 volume (innerₗ Space) (⇑(𝓕⁻ (c e))) x ∂volume -/ exact this
  refine ⟨j.re, (integral_re j).trans ?_⟩
  --> ⊢ RCLike.re (∫ (x : Space), 𝓕 F x * (𝓕⁻ (c e)) x) = ∫ (x : Space), (∏ x_1, f x_1 (x.ofLp x_1)) * e x
  rw [k, fourier_fourierInv_eq, ← hF]; simp only [ce, ← Complex.ofReal_mul, integral_complex_ofReal]; /-> ⊢ RCLike.re ↑(∫ (x : Space), (∏ x_1, f x_1 (x.ofLp x_1)) * e x) = … -/ rfl
def kf (s ξ : ℝ) : ℝ := √π / s * exp (-(π / s) ^ 2 * ξ ^ 2)
def Φ1 (s : ℝ) (f g : ℝ → ℝ) : ℝ := ∫ x, f x * ∫ y, g y * g1 (s ^ 2) x y
lemma kf_ft {s} (h : 0 < s) (x y) : ∫ ξ, ch ξ (y - x) * kf s ξ = g1 (s ^ 2) x y := by
  have a := fourierIntegral_gaussian (b := ((π / s) ^ 2 : ℝ)) (by rw [Complex.ofReal_re]; positivity) (-2 * π * (y - x))
  --> a : ∫ (x_1 : ℝ), Complex.exp (Complex.I * (-2 * ↑π * (↑y - ↑x)) * ↑x_1) * Complex.exp (-↑((π / s) ^ 2) * ↑x_1 ^ 2) = (↑π / ↑((π / s) ^ 2)) ^ (1 / 2) * Complex.exp (-(-2 * ↑π * (↑y - ↑x)) ^ 2 / (4 * ↑((π / s) ^ 2)))
  have b : ((π : ℂ) / ((π / s) ^ 2 : ℝ)) ^ (1 / 2 : ℂ) = (√π / (π / s) : ℝ) := by
    conv_rhs => rw [← sqrt_sq (div_pos pi_pos h).le, ← sqrt_div pi_pos.le, sqrt_eq_rpow, Complex.ofReal_cpow (by positivity)]
    --> ⊢ (↑π / ↑((π / s) ^ 2)) ^ (1 / 2) = ↑(π / (π / s) ^ 2) ^ ↑(1 / 2)
    simp
  have c : √π / s * (√π / (π / s)) = 1 := by field_simp; /-> ⊢ √π ^ 2 = π -/ exact sq_sqrt pi_pos.le
  have d := congrArg ((√π / s : ℝ) * · : ℂ → ℂ) a
  --> d : ↑(√π / s) * ∫ (x_1 : ℝ), Complex.exp (Complex.I * (-2 * ↑π * (↑y - ↑x)) * ↑x_1) * Complex.exp (-↑((π / s) ^ 2) * ↑x_1 ^ 2) = ↑(√π / s) * ((↑π / ↑((π / s) ^ 2)) ^ (1 / 2) * Complex.exp (-(-2 * ↑π * (↑y - ↑x)) ^ 2 / (4 * ↑((π / s) ^ 2))))
  rw [b, ← mul_assoc ((√π / s : ℝ) : ℂ), ← Complex.ofReal_mul, c, ← integral_const_mul, Complex.ofReal_one, one_mul] at d
  --> d : ∫ (a : ℝ), ↑(√π / s) * (Complex.exp (Complex.I * (-2 * ↑π * (↑y - ↑x)) * ↑a) * Complex.exp (-↑((π / s) ^ 2) * ↑a ^ 2)) = …
  convert d using 1
  --> ⊢ ∫ (ξ : ℝ), ch ξ (y - x) * ↑(kf s ξ) = ∫ (a : ℝ), ↑(√π / s) * (Complex.exp (Complex.I * (-2 * ↑π * (↑y - ↑x)) * ↑a) * Complex.exp (-↑((π / s) ^ 2) * ↑a ^ 2))
  · congr 1; ext ξ; simp only [ch, kf]; push_cast; /-> ξ : ℝ  ⊢ Complex.exp (-2 * ↑π * (↑ξ * (↑y - ↑x)) * Complex.I) * (↑√π / ↑s * Complex.exp (-(↑π / ↑s) ^ 2 * ↑ξ ^ 2)) = ↑√π / ↑s * (Complex.exp (Complex.I * (-2 * ↑π * (↑y - ↑x)) * ↑ξ) * Complex.exp (-(↑π / ↑s) ^ 2 * ↑ξ ^ 2)) -/ ring_nf
  --> ⊢ ↑(g1 (s ^ 2) x y) = Complex.exp (-(-2 * ↑π * (↑y - ↑x)) ^ 2 / (4 * ↑((π / s) ^ 2)))
  · rw [g1, Complex.ofReal_exp]; congr 1; norm_cast; push_cast; field_simp; /-> ⊢ -((y - x) ^ 2 * 4) = -((y - x) ^ 2 * 2 ^ 2) -/ norm_num
lemma heat {s f g} (h : 0 < s) (a : Good f) (b : Good g) :
    Integrable (fun ξ => star (ft f ξ) * ft g ξ * kf s ξ) ∧ ∫ ξ, star (ft f ξ) * ft g ξ * kf s ξ = Φ1 s f g := by
  have i0 : Integrable (kf s) := (integrable_exp_neg_mul_sq (by positivity)).const_mul _
  have i : Integrable (fun p : ℝ × ℝ × ℝ => ch p.1 (p.2.2 - p.2.1) * (kf s p.1 * (f p.2.1 * g p.2.2) : ℝ)) (volume.prod (volume.prod volume)) :=
    (i0.mul_prod (a.1.mul_prod b.1)).ofReal.bdd_mul (c := 1) (Continuous.aestronglyMeasurable (by unfold ch; fun_prop)) (by simp)
  have e (ξ) : star (ft f ξ) * ft g ξ * kf s ξ = ∫ p : ℝ × ℝ, ch ξ (p.2 - p.1) * (kf s ξ * (f p.1 * g p.2) : ℝ) ∂volume.prod volume := by
    rw [ft, ft, ← starRingEnd_apply, ← integral_conj, ← integral_prod_mul, ← integral_mul_const]; congr 1; ext p
    --> p : ℝ × ℝ  ⊢ (starRingEnd ℂ) (ch ξ p.1 * ↑(f p.1)) * (ch ξ p.2 * ↑(g p.2)) * ↑(kf s ξ) = …
    have : ch ξ (p.2 - p.1) = starRingEnd ℂ (ch ξ p.1) * ch ξ p.2 := by
      simp only [ch, ← Complex.exp_conj, ← Complex.exp_add, map_mul, Complex.conj_ofReal, Complex.conj_I]; push_cast; /-> ⊢ Complex.exp (-2 * ↑π * (↑ξ * (↑p.2 - ↑p.1)) * Complex.I) = Complex.exp (-2 * ↑π * (↑ξ * ↑p.1) * -Complex.I + -2 * ↑π * (↑ξ * ↑p.2) * Complex.I) -/ ring_nf
    simp [this]; /-> ⊢ (starRingEnd ℂ) (ch ξ p.1) * ↑(f p.1) * (ch ξ p.2 * ↑(g p.2)) * ↑(kf s ξ) = (starRingEnd ℂ) (ch ξ p.1) * ch ξ p.2 * (↑(kf s ξ) * (↑(f p.1) * ↑(g p.2))) -/ ring
  simp only [e]
  --> ⊢ Integrable (fun ξ => ∫ (p : ℝ × ℝ), ch ξ (p.2 - p.1) * ↑(kf s ξ * (f p.1 * g p.2)) ∂volume.prod volume) volume ∧ ∫ (ξ : ℝ), ∫ (p : ℝ × ℝ), ch ξ (p.2 - p.1) * ↑(kf s ξ * (f p.1 * g p.2)) ∂volume.prod volume = ↑(Φ1 s f g)
  refine ⟨i.integral_prod_left, (integral_prod _ i).symm.trans ?_⟩
  --> ⊢ ∫ (z : ℝ × ℝ × ℝ), ch z.1 (z.2.2 - z.2.1) * ↑(kf s z.1 * (f z.2.1 * g z.2.2)) ∂volume.prod (volume.prod volume) = ↑(Φ1 s f g)
  rw [integral_prod_symm _ i, integral_prod _ i.integral_prod_right, Φ1]
  --> ⊢ ∫ (x : ℝ) (y : ℝ) (x_1 : ℝ), ch (x_1, x, y).1 ((x_1, x, y).2.2 - (x_1, x, y).2.1) * ↑(kf s (x_1, x, y).1 * (f (x_1, x, y).2.1 * g (x_1, x, y).2.2)) = ↑(∫ (x : ℝ), f x * ∫ (y : ℝ), g y * g1 (s ^ 2) x y)
  simp only [← integral_const_mul, ← integral_complex_ofReal]; congr 1; ext x; congr 1; ext y
  --> x y : ℝ  ⊢ ∫ (x_1 : ℝ), ch x_1 (y - x) * ↑(kf s x_1 * (f x * g y)) = ↑(f x * (g y * g1 (s ^ 2) x y))
  simp only [Complex.ofReal_mul, ← mul_assoc, integral_mul_const, kf_ft h]; /-> ⊢ ↑(g1 (s ^ 2) x y) * ↑(f x) * ↑(g y) = ↑(f x) * ↑(g y) * ↑(g1 (s ^ 2) x y) -/ ring
lemma ft_sq {f} (a : Good f) : ∃ v, HI (fun ξ => ‖ft f ξ‖ ^ 2) v ∧ v ≤ ∫ x, f x := by
  have mf := (ft_cont a).measurable
  --> mf : Measurable (ft f)
  have b {t : ℝ} (h : 0 < t) : ∫⁻ ξ, ENNReal.ofReal (‖ft f ξ‖ ^ 2 * exp (-(π * t) ^ 2 * ξ ^ 2)) ≤ ENNReal.ofReal (∫ x, f x) := by
    obtain ⟨i, e⟩ := heat (inv_pos.2 h) a a
    --> i : Integrable (fun ξ => star (ft f ξ) * ft f ξ * ↑(kf t⁻¹ ξ)) volume
    --> e : ∫ (ξ : ℝ), star (ft f ξ) * ft f ξ * ↑(kf t⁻¹ ξ) = ↑(Φ1 t⁻¹ f f)
    simp only [← starRingEnd_apply, Complex.conj_mul', ← Complex.ofReal_pow, ← Complex.ofReal_mul, integral_complex_ofReal, Complex.ofReal_inj] at i e
    --> i : Integrable (fun ξ => ↑(‖ft f ξ‖ ^ 2 * kf t⁻¹ ξ)) volume
    --> e : ∫ (x : ℝ), ‖ft f x‖ ^ 2 * kf t⁻¹ x = Φ1 t⁻¹ f f
    have k : HI (fun ξ => ‖ft f ξ‖ ^ 2 * exp (-(π * t) ^ 2 * ξ ^ 2)) _ := (HI.mul ⟨by exact i.re, e⟩ (√π * t)⁻¹).eq (fun ξ => by simp only [kf, div_inv_eq_mul]; field_simp) rfl
    --> k : HI (fun ξ => ‖ft f ξ‖ ^ 2 * rexp (-(π * t) ^ 2 * ξ ^ 2)) ((√π * t)⁻¹ * Φ1 t⁻¹ f f)
    rw [← ofReal_integral_eq_lintegral_ofReal k.1 (ae_of_all _ fun x => by positivity), k.2]; apply ENNReal.ofReal_le_ofReal
    --> ⊢ (√π * t)⁻¹ * Φ1 t⁻¹ f f ≤ ∫ (x : ℝ), f x
    rw [inv_mul_le_iff₀ (by positivity), ← integral_const_mul]
    --> ⊢ Φ1 t⁻¹ f f ≤ ∫ (a : ℝ), √π * t * f a
    have n (x y) : 0 ≤ f y * g1 (t⁻¹ ^ 2) x y := mul_nonneg (a.2 y).1 (g1_pos ..).le
    refine integral_mono_of_nonneg (ae_of_all _ fun x => mul_nonneg (a.2 x).1 (integral_nonneg (n x))) (a.1.const_mul _) (ae_of_all _ fun x => ?_)
    --> x : ℝ  ⊢ (fun x => f x * ∫ (y : ℝ), f y * g1 (t⁻¹ ^ 2) x y) x ≤ (fun a => √π * t * f a) x
    refine (mul_le_mul_of_nonneg_left (integral_mono_of_nonneg (ae_of_all _ (n x)) (g1_int (by positivity) x) (ae_of_all _ fun y => mul_le_of_le_one_left (g1_pos ..).le (a.2 y).2)) (a.2 x).1).trans_eq ?_
    --> ⊢ f x * ∫ (a : ℝ), g1 (t⁻¹ ^ 2) x a = (fun a => √π * t * f a) x
    simp [g1_val, pi_pos.le, h.le, mul_comm]
  have key : ∫⁻ ξ, ENNReal.ofReal (‖ft f ξ‖ ^ 2) ≤ ENNReal.ofReal (∫ x, f x) := by
    refine (lintegral_mono fun ξ => ?_).trans ((lintegral_liminf_le (u := Filter.atTop) (f := fun (n : ℕ) ξ => ENNReal.ofReal (‖ft f ξ‖ ^ 2 * exp (-(π * (1 / (n + 1))) ^ 2 * ξ ^ 2))) fun n => by fun_prop).trans
      (Filter.liminf_le_of_frequently_le' (.of_forall fun n => b (by positivity))))
    --> ξ : ℝ
    --> ⊢ ENNReal.ofReal (‖ft f ξ‖ ^ 2) ≤ Filter.liminf (fun i => ENNReal.ofReal (‖ft f ξ‖ ^ 2 * rexp (-(π * (1 / (↑i + 1))) ^ 2 * ξ ^ 2))) Filter.atTop
    have : Continuous fun t : ℝ => ENNReal.ofReal (‖ft f ξ‖ ^ 2 * exp (-(π * t) ^ 2 * ξ ^ 2)) := ENNReal.continuous_ofReal.comp (by fun_prop)
    exact le_of_eq_of_le (by simp) ((this.tendsto 0).comp tendsto_one_div_add_atTop_nhds_zero_nat).liminf_eq.ge
  have p : 0 ≤ᵐ[volume] fun ξ => ‖ft f ξ‖ ^ 2 := ae_of_all _ fun x => by positivity
  have i1 : Integrable fun ξ => ‖ft f ξ‖ ^ 2 := ⟨Measurable.aestronglyMeasurable (by fun_prop), (hasFiniteIntegral_iff_ofReal p).2 (key.trans_lt ENNReal.ofReal_lt_top)⟩
  rw [← ofReal_integral_eq_lintegral_ofReal i1 p, ENNReal.ofReal_le_ofReal_iff (integral_nonneg fun x => (a.2 x).1)] at key
  --> key : ∫ (x : ℝ), ‖ft f x‖ ^ 2 ≤ ∫ (x : ℝ), f x
  exact ⟨_, ⟨i1, rfl⟩, key⟩
def Gk (f g : Fin 3 → ℝ → ℝ) : ℝ := ∑ t ∈ range nG, ∏ d, gw t * Φ1 (gs t) (f d) (g d)
def gmul (x : ℝ) : ℝ := ∑ t ∈ range nG, (gw t * √π / gs t) ^ 3 * exp (-x / (4 * gs t ^ 2))
lemma HI.sumr {X : Type*} [MeasureSpace X] {n} {f : ℕ → X → ℝ} {v : ℕ → ℝ} (h : ∀ i < n, HI (f i) (v i)) : HI (fun x => ∑ i ∈ range n, f i x) (∑ i ∈ range n, v i) := by
  simp only [sum_range]; exact .sum _ fun i => h _ i.2
lemma Gk_hi (F : Facts) {f g : Fin 3 → ℝ → ℝ} (a : ∀ d, Good (f d)) (b : ∀ d, Good (g d)) :
    HI (fun ξ : Space => gmul (4 * π ^ 2 * ‖ξ‖ ^ 2) * inner ℝ (∏ d, ft (f d) (ξ d)) (∏ d, ft (g d) (ξ d))) (Gk f g) := by
  simp only [gmul, sum_mul]; refine .sumr fun t ht => ?_
  --> t : ℕ;  ht : t < nG
  --> ⊢ HI (fun ξ => (gw t * √π / gs t) ^ 3 * rexp (-(4 * π ^ 2 * ‖ξ‖ ^ 2) / (4 * gs t ^ 2)) * inner ℝ (∏ x, ft (f x) (ξ.ofLp x)) (∏ x, ft (g x) (ξ.ofLp x))) (∏ d, gw t * Φ1 (gs t) (f d) (g d))
  have h (d) := heat (F.f_green.2.1 t ht).1 (a d) (b d)
  --> h : ∀ (d : Fin 3), Integrable (fun ξ => star (ft (f d) ξ) * ft (g d) ξ * ↑(kf (gs t) ξ)) volume ∧ ∫ (ξ : ℝ), star (ft (f d) ξ) * ft (g d) ξ * ↑(kf (gs t) ξ) = ↑(Φ1 (gs t) (f d) (g d))
  have i : Integrable fun ξ : Space => ∏ d, star (ft (f d) (ξ d)) * ft (g d) (ξ d) * kf (gs t) (ξ d) :=
    (PiLp.volume_preserving_ofLp (Fin 3)).integrable_comp_of_integrable (Integrable.fintype_prod fun d => (h d).1)
  refine (HI.mul ⟨i.re, integral_re i⟩ (gw t ^ 3)).eq (fun ξ => ?_) ?_
  --> ξ : Space
  --> ⊢ gw t ^ 3 * RCLike.re (∏ d, star (ft (f d) (ξ.ofLp d)) * ft (g d) (ξ.ofLp d) * ↑(kf (gs t) (ξ.ofLp d))) = …
  · have : ∏ d, kf (gs t) (ξ d) = (√π / gs t) ^ 3 * exp (-(4 * π ^ 2 * ‖ξ‖ ^ 2) / (4 * gs t ^ 2)) := by
      simp only [kf, prod_mul_distrib, Fin.prod_const, ← exp_sum, ← mul_sum, EuclideanSpace.norm_sq_eq, norm_eq_abs, sq_abs]; congr 2; /-> ⊢ -(π / gs t) ^ 2 * ∑ i, ξ.ofLp i ^ 2 = -(4 * π ^ 2 * ∑ x, ξ.ofLp x ^ 2) / (4 * gs t ^ 2) -/ ring
    rw [prod_mul_distrib, prod_mul_distrib, ← Complex.ofReal_prod, ← star_prod, RCLike.re_to_complex, Complex.re_mul_ofReal, this, Complex.inner, starRingEnd_apply, mul_comm (star _)]; /-> ⊢ gw t ^ 3 * (((∏ x, ft (g x) (ξ.ofLp x)) * star (∏ x, ft (f x) (ξ.ofLp x))).re * ((√π / gs t) ^ 3 * …)) = (gw t * √π / gs t) ^ 3 * rexp (-(4 * π ^ 2 * ‖ξ‖ ^ 2) / (4 * gs t ^ 2)) * ((∏ x, ft (g x) (ξ.ofLp x)) * star (∏ x, ft (f x) (ξ.ofLp x))).re -/ ring
  --> ⊢ gw t ^ 3 * RCLike.re (∫ (x : Space), ∏ d, star (ft (f d) (x.ofLp d)) * ft (g d) (x.ofLp d) * ↑(kf (gs t) (x.ofLp d))) = ∏ d, gw t * Φ1 (gs t) (f d) (g d)
  · rw [int_sep fun d ξ => star (ft (f d) ξ) * ft (g d) ξ * kf (gs t) ξ]
    --> ⊢ gw t ^ 3 * RCLike.re (∏ d, ∫ (t_1 : ℝ), star (ft (f d) t_1) * ft (g d) t_1 * ↑(kf (gs t) t_1)) = ∏ d, gw t * Φ1 (gs t) (f d) (g d)
    simp only [(h _).2, ← Complex.ofReal_prod, prod_mul_distrib, Fin.prod_const]; /-> ⊢ gw t ^ 3 * RCLike.re ↑(∏ i, Φ1 (gs t) (f i) (g i)) = gw t ^ 3 * ∏ i, Φ1 (gs t) (f i) (g i) -/ rfl
lemma Gk_symm (F : Facts) {f g : Fin 3 → ℝ → ℝ} (a : ∀ d, Good (f d)) (b : ∀ d, Good (g d)) : Gk f g = Gk g f := by
  rw [← (Gk_hi F a b).2, ← (Gk_hi F b a).2]; /-> ⊢ ∫ (x : Space), (fun ξ => gmul (4 * π ^ 2 * ‖ξ‖ ^ 2) * inner ℝ (∏ d, ft (f d) (ξ.ofLp d)) (∏ d, ft (g d) (ξ.ofLp d))) x = ∫ (x : Space), (fun ξ => gmul (4 * π ^ 2 * ‖ξ‖ ^ 2) * inner ℝ (∏ d, ft (g d) (ξ.ofLp d)) (∏ d, ft (f d) (ξ.ofLp d))) x -/ simp only [real_inner_comm]
lemma gmul_le (F : Facts) {x} (h : 0 ≤ x) : 1 ≤ (th1 * x + k1) * (gmul x + epsG) := by
  obtain ⟨a, b, c, d⟩ := F.f_green
  --> a : 0 < epsG;  b : ∀ t < nG, 0 < gs t ∧ 0 < gw t;  c : 1 ≤ (th1 * mom 55000 + k1) * epsG
  --> d : ∀ i < 55000, 0 ≤ mom i ∧ 1 ≤ (th1 * mom i + k1) * (∑ t ∈ range nG, (gw t * √π / gs t) ^ 3 * rexp (-mom (i + 1) / (4 * gs t ^ 2)) + epsG)
  obtain ⟨-, -, -, p, q, -⟩ := F.f_par
  --> p : 0 < th1;  q : 0 < k1
  have n (x) : 0 ≤ gmul x := snn fun t ht => by obtain ⟨_, _⟩ := b t ht; /-> h : 0 ≤ x✝;  t : ℕ;  ht : t < nG;  left✝ : 0 < gs t;  right✝ : 0 < gw t  ⊢ 0 ≤ (gw t * √π / gs t) ^ 3 * rexp (-x / (4 * gs t ^ 2)) -/ positivity
  rcases le_or_gt x (mom 55000) with e | e
  --> e : x ≤ mom 55000
  · obtain ⟨i, hi, l, u⟩ : ∃ i < 55000, mom i ≤ x ∧ x ≤ mom (i + 1) := by
      rcases h.eq_or_lt with rfl | h
      --> h : 0 ≤ 0;  e : 0 ≤ mom 55000  ⊢ ∃ i < 55000, mom i ≤ 0 ∧ 0 ≤ mom (i + 1)
      · exact ⟨0, by simp [mom, exp_nonneg]⟩
      --> h : 0 < x
      · obtain ⟨i, hi, l, u⟩ := find_cell mom (by simpa [mom] using h) e; /-> i : ℕ;  hi : i < 55000;  l : mom i < x;  u : x ≤ mom (i + 1) -/ exact ⟨i, hi, l.le, u⟩
    refine (d i hi).2.trans (mul_le_mul (by gcongr) (add_le_add (sle fun t ht => ?_) le_rfl) (add_nonneg (n _) a.le) (by positivity))
    --> t : ℕ;  ht : t < nG
    --> ⊢ (gw t * √π / gs t) ^ 3 * rexp (-mom (i + 1) / (4 * gs t ^ 2)) ≤ (gw t * √π / gs t) ^ 3 * rexp (-x / (4 * gs t ^ 2))
    obtain ⟨_, _⟩ := b t ht; /-> left✝ : 0 < gs t;  right✝ : 0 < gw t -/ gcongr
  --> e : mom 55000 < x
  · exact c.trans (mul_le_mul (by gcongr) (by linarith [n x]) a.le (by positivity))
def Gm (n : ℕ) (f : ℕ → Fin 3 → ℝ → ℝ) (a b : ℕ) : ℝ := Gk (f a) (f b) + if a = b then epsG * n * ∏ d, ∫ x, f a d x else 0
lemma green (F : Facts) {n} {f : ℕ → Fin 3 → ℝ → ℝ} (h : ∀ a d, Good (f a d)) (y : ℕ → ℝ) (e : S) :
    2 * ∑ a ∈ range n, y a * ∫ x : Space, (∏ d, f a d (x d)) * e x ≤ th1 * kin e e + k1 * ip e e + ∑ a ∈ range n, ∑ b ∈ range n, y a * y b * Gm n f a b := by
  obtain ⟨u, u0, u1, u2⟩ := parseval e
  --> u : Space → ℂ;  u0 : HI (fun ξ => ‖u ξ‖ ^ 2) ((ip e) e)
  --> u1 : HI (fun ξ => 4 * π ^ 2 * ‖ξ‖ ^ 2 * ‖u ξ‖ ^ 2) ((kin e) e)
  --> u2 : ∀ (f : Fin 3 → ℝ → ℝ), (∀ (d : Fin 3), Good (f d)) → HI (fun ξ => ((∏ d, ft (f d) (ξ.ofLp d)) * u ξ).re) (∫ (x : Space), (∏ d, f d (x.ofLp d)) * e x)
  choose v v1 v2 using fun a d => ft_sq (h a d)
  --> v : ℕ → Fin 3 → ℝ;  v1 : ∀ (a : ℕ) (d : Fin 3), HI (fun ξ => ‖ft (f a d) ξ‖ ^ 2) (v a d)
  --> v2 : ∀ (a : ℕ) (d : Fin 3), v a d ≤ ∫ (x : ℝ), f a d x
  have ε := F.f_green.1
  --> ε : 0 < epsG
  obtain ⟨-, -, -, p, q, -⟩ := F.f_par
  --> p : 0 < th1;  q : 0 < k1
  refine (((HI.sum (range n) fun a => (u2 _ (h a)).mul (y a)).mul 2).le (((u1.mul th1).add (u0.mul k1)).add
    ((HI.sum (range n) fun a => .sum (range n) fun b => (Gk_hi F (h a) (h b)).mul (y a * y b)).add
    ((HI.sum (range n) fun a => (HI.sep (v1 a)).mul (y a ^ 2)).mul (epsG * n)))) fun ξ => ?_).trans (add_le_add le_rfl ?_)
  --> ξ : Space
  --> ⊢ 2 * ∑ i ∈ range n, y i * ((∏ d, ft (f i d) (ξ.ofLp d)) * u ξ).re ≤ th1 * (4 * π ^ 2 * ‖ξ‖ ^ 2 * ‖u ξ‖ ^ 2) + k1 * ‖u ξ‖ ^ 2 + (∑ i ∈ range n, ∑ i_1 ∈ range n, y i * y i_1 * (gmul (4 * π ^ 2 * ‖ξ‖ ^ 2) * inner ℝ (∏ d, ft (f i d) (ξ.ofLp d)) (∏ d, ft (f i_1 d) (ξ.ofLp d))) + epsG * ↑n * ∑ i ∈ range n, y i ^ 2 * ∏ d, ‖ft (f i d) (ξ.ofLp d)‖ ^ 2)
  · obtain ⟨z, hz⟩ : ∃ z : ℕ → ℂ, ∀ a, ∏ d, ft (f a d) (ξ d) = z a := ⟨_, fun _ => rfl⟩
    simp only [prod_pow, ← norm_prod, hz]
    --> ⊢ 2 * ∑ x ∈ range n, y x * (z x * u ξ).re ≤ … + (∑ x ∈ range n, ∑ x_1 ∈ range n, y x * y x_1 * (gmul (4 * π ^ 2 * ‖ξ‖ ^ 2) * inner ℝ (z x) (z x_1)) + epsG * ↑n * ∑ x ∈ range n, y x ^ 2 * ‖z x‖ ^ 2)
    have x0 : 0 ≤ 4 * π ^ 2 * ‖ξ‖ ^ 2 := by positivity
    generalize 4 * π ^ 2 * ‖ξ‖ ^ 2 = x at x0
    --> x : ℝ;  x0 : 0 ≤ x
    --> ⊢ … ≤ th1 * (x * ‖u ξ‖ ^ 2) + k1 * ‖u ξ‖ ^ 2 + (∑ x_1 ∈ range n, ∑ x_2 ∈ range n, y x_1 * y x_2 * (gmul x * inner ℝ (z x_1) (z x_2)) + …)
    obtain ⟨Z, hZ⟩ : ∃ Z, Z = ∑ a ∈ range n, y a • z a := ⟨_, rfl⟩
    have a : ∑ a ∈ range n, y a * (z a * u ξ).re ≤ ‖Z‖ * ‖u ξ‖ := by
      grw [← norm_mul, ← Complex.re_le_norm, hZ, sum_mul, Complex.re_sum]; /-> ⊢ ∑ a ∈ range n, y a * (z a * u ξ).re ≤ ∑ i ∈ range n, (y i • z i * u ξ).re -/ simp only [smul_mul_assoc, Complex.smul_re, smul_eq_mul, le_refl]
    have b : ∑ a ∈ range n, ∑ b ∈ range n, y a * y b * (gmul x * inner ℝ (z a) (z b)) = gmul x * ‖Z‖ ^ 2 := by
      rw [← real_inner_self_eq_norm_sq, hZ, sum_inner]; simp only [inner_sum, mul_sum, real_inner_smul_left, real_inner_smul_right]
      --> ⊢ … = ∑ x_1 ∈ range n, ∑ i ∈ range n, gmul x * (y i * (y x_1 * inner ℝ (z x_1) (z i)))
      exact scongr fun _ _ => scongr fun _ _ => by ring
    have c : ‖Z‖ ^ 2 ≤ n * ∑ a ∈ range n, y a ^ 2 * ‖z a‖ ^ 2 := by
      grw [hZ, norm_sum_le, sq_sum_le_card_mul_sum_sq]; /-> ⊢ ↑(#(range n)) * ∑ i ∈ range n, ‖y i • z i‖ ^ 2 ≤ ↑n * ∑ a ∈ range n, y a ^ 2 * ‖z a‖ ^ 2 -/ simp [mul_pow]
    have d : 2 * (‖Z‖ * ‖u ξ‖) ≤ (th1 * x + k1) * ‖u ξ‖ ^ 2 + (gmul x + epsG) * ‖Z‖ ^ 2 :=
      le_of_mul_le_mul_left (a := th1 * x + k1) (by linarith [mul_le_mul_of_nonneg_right (gmul_le F x0) (sq_nonneg ‖Z‖), sq_nonneg ((th1 * x + k1) * ‖u ξ‖ - ‖Z‖)]) (by positivity)
    linarith [mul_le_mul_of_nonneg_left c ε.le]
  --> ⊢ ∑ i ∈ range n, ∑ i_1 ∈ range n, y i * y i_1 * Gk (f i) (f i_1) + epsG * ↑n * ∑ i ∈ range n, y i ^ 2 * ∏ d, v i d ≤ …
  · rw [mul_sum, ← sum_add_distrib]; refine sle fun a ha => ?_
    --> a : ℕ;  ha : a < n
    --> ⊢ ∑ i ∈ range n, y a * y i * Gk (f a) (f i) + epsG * ↑n * (y a ^ 2 * ∏ d, v a d) ≤ …
    grw [prod_le_prod (fun d _ => (v1 a d).nn fun _ => sq_nonneg _) fun d _ => v2 a d]
    --> ⊢ … + epsG * ↑n * (y a ^ 2 * ∏ i, ∫ (x : ℝ), f a i x) ≤ …
    simp [Gm, mul_add, sum_add_distrib, ha]; /-> ⊢ epsG * ↑n * (y a ^ 2 * ∏ i, ∫ (x : ℝ), f a i x) ≤ y a * y a * (epsG * ↑n * ∏ i, ∫ (x : ℝ), f a i x) -/ linarith
end Green
lemma E1_der {s} (h : 0 < s) (x) : HasDerivAt (E1 s) (exp (-(s * x) ^ 2)) x := by
  have := ((Continuous.integral_hasStrictDerivAt (f := fun t => exp (-t ^ 2)) (by fun_prop) 0 (s * x)).hasDerivAt.comp x ((hasDerivAt_id' x).const_mul s))
  --> this : HasDerivAt ((fun u => ∫ (x : ℝ) in 0..u, rexp (-x ^ 2)) ∘ HMul.hMul s) (rexp (-(s * x) ^ 2) * (s * 1)) x
  exact ((this.const_mul (2 / √π)).const_mul (√π / (2 * s))).congr_deriv (by field_simp)
lemma E2_der {s} (h : 0 < s) (x) : HasDerivAt (E2 s) (E1 s x) x :=
  (((hasDerivAt_id' x).fun_mul (E1_der h x)).fun_add ((((hasDerivAt_id' x).const_mul s).fun_pow 2).fun_neg.exp.div_const _)).congr_deriv (by simp; field_simp; /-> ⊢ E1 s x + x * rexp (-(x ^ 2 * s ^ 2)) + -(x * rexp (-(x ^ 2 * s ^ 2))) = E1 s x -/ ring)
def ind (l r : ℝ) : ℝ → ℝ := (Set.Ioc l r).indicator 1
lemma ind_eq (l r x) : ind l r x = if l < x ∧ x ≤ r then 1 else 0 := by simp [ind, Set.indicator_apply]
lemma ind_hi {l r} (h : l ≤ r) {f : ℝ → ℝ} (c : Continuous f) : HI (fun x => ind l r x * f x) (∫ x in l..r, f x) :=
  HI.eq ⟨(c.integrableOn_Ioc (a := l) (b := r)).integrable_indicator measurableSet_Ioc, integral_indicator measurableSet_Ioc⟩ (by simp [ind, Set.indicator_apply]) (intervalIntegral.integral_of_le h).symm
lemma ind_ftc {l r} (h : l ≤ r) {f g : ℝ → ℝ} (c : Continuous f) (d : ∀ x, HasDerivAt g (f x) x) : ∫ x, ind l r x * f x = g r - g l :=
  (ind_hi h c).2.trans (intervalIntegral.integral_eq_sub_of_hasDerivAt (fun x _ => d x) (c.intervalIntegrable _ _))
lemma ind_good (l r) : Good (ind l r) := ⟨continuous_const.integrableOn_Ioc.integrable_indicator measurableSet_Ioc, fun x => by rw [ind_eq]; /-> ⊢ (0 ≤ if l < x ∧ x ≤ r then 1 else 0) ∧ (if l < x ∧ x ≤ r then 1 else 0) ≤ 1 -/ split_ifs <;> simp⟩
lemma g1_good {a} (h : 0 < a) (z) : Good (g1 a z) := ⟨g1_int h z, fun x => ⟨(g1_pos ..).le, by simp [g1]; /-> ⊢ 0 ≤ a * (x - z) ^ 2 -/ positivity⟩⟩
lemma Φ_ii {s a b l r} (h : 0 < s) (p : a ≤ b) (q : l ≤ r) : Φ1 s (ind a b) (ind l r) = E2 s (b - l) - E2 s (b - r) - (E2 s (a - l) - E2 s (a - r)) := by
  have c : Continuous (E1 s) := continuous_iff_continuousAt.2 fun x => (E1_der h x).continuousAt
  have e (x) := ind_ftc q (g1_cont (s ^ 2) x) fun y => ((E1_der h _).comp_const_sub x y).fun_neg.congr_deriv (by simp [g1]; /-> x y : ℝ  ⊢ (s * (x - y)) ^ 2 = s ^ 2 * (y - x) ^ 2 -/ ring)
  --> e : ∀ (x : ℝ), ∫ (x_1 : ℝ), ind l r x_1 * g1 (s ^ 2) x x_1 = -E1 s (x - r) - -E1 s (x - l)
  simp only [Φ1, e, neg_sub_neg]
  --> ⊢ ∫ (x : ℝ), ind a b x * (E1 s (x - l) - E1 s (x - r)) = …
  exact ind_ftc p (by fun_prop) fun x => ((E2_der h _).comp_sub_const x l).fun_sub ((E2_der h _).comp_sub_const x r)
lemma g1_g1 {a b} (h : 0 < a + b) (z x) : ∫ y, g1 a z y * g1 b x y = √(π / (a + b)) * g1 (a * b / (a + b)) z x := by
  have := (mo0 (a := a) (b := b) (c := 0) (by simpa) z x 0).2
  --> this : ∫ (x_1 : ℝ), (fun t => g1 a z t * g1 b x t * g1 0 0 t) x_1 = i3 a z b x 0 0
  simp only [g1_zero, mul_one, i3, add_zero] at this; rw [this, g1]; congr 2; /-> this : ∫ (x_1 : ℝ), g1 a z x_1 * g1 b x x_1 = √(π / (a + b)) * rexp (-(a * b * (z - x) ^ 2 + a * 0 * (z - 0) ^ 2 + b * 0 * (x - 0) ^ 2) / (a + b))  ⊢ -(a * b * (z - x) ^ 2 + a * 0 * (z - 0) ^ 2 + b * 0 * (x - 0) ^ 2) / (a + b) = -(a * b / (a + b)) * (x - z) ^ 2 -/ ring
lemma Φ_ig {s a l r} (h : 0 < s) (p : 0 < a) (q : l ≤ r) (z) : Φ1 s (ind l r) (g1 a z) =
    √(π / (a + s ^ 2)) * E1 √(a * s ^ 2 / (a + s ^ 2)) (r - z) - √(π / (a + s ^ 2)) * E1 √(a * s ^ 2 / (a + s ^ 2)) (l - z) := by
  simp only [Φ1, g1_g1 (add_pos p (pow_pos h 2))]
  --> ⊢ ∫ (x : ℝ), ind l r x * (√(π / (a + s ^ 2)) * g1 (a * s ^ 2 / (a + s ^ 2)) z x) = …
  exact ind_ftc q (by fun_prop) fun x => (((E1_der (s := √(a * s ^ 2 / (a + s ^ 2))) (by positivity) _).comp_sub_const x z).const_mul _).congr_deriv (by rw [mul_pow, sq_sqrt (by positivity), g1, neg_mul])
lemma Φ_gg {s a b} (h : 0 < s) (p : 0 < a) (q : 0 < b) (x z) : Φ1 s (g1 a x) (g1 b z) = √π / s * (√(π / (a + b + a * b / s ^ 2)) * exp (-(a * b * (x - z) ^ 2) / (a + b + a * b / s ^ 2))) := by
  simp only [Φ1, g1_g1 (add_pos q (pow_pos h 2)), mul_left_comm (g1 _ _ _), integral_const_mul]
  --> ⊢ √(π / (b + s ^ 2)) * ∫ (a_1 : ℝ), g1 a x a_1 * g1 (b * s ^ 2 / (b + s ^ 2)) z a_1 = …
  rw [g1_g1 (by positivity), ← mul_assoc, ← mul_assoc (√π / s), g1]; congr 1
  --> ⊢ √(π / (b + s ^ 2)) * √(π / (a + b * s ^ 2 / (b + s ^ 2))) = √π / s * √(π / (a + b + a * b / s ^ 2))
  · rw [← sq_eq_sq₀ (by positivity) (by positivity)]; simp (disch := positivity) only [mul_pow, div_pow, sq_sqrt]; field_simp; /-> ⊢ s ^ 2 * (a + b) + b * a = (b + s ^ 2) * a + b * s ^ 2 -/ ring
  --> ⊢ rexp (-(a * (b * s ^ 2 / (b + s ^ 2)) / (a + b * s ^ 2 / (b + s ^ 2))) * (z - x) ^ 2) = …
  · congr 1; field_simp; /-> ⊢ -((z - x) ^ 2 * (s ^ 2 * (a + b) + a * b)) = -((a * (b + s ^ 2) + b * s ^ 2) * (x - z) ^ 2) -/ ring

/-! ## Poincaré's inequality on boxes -/
lemma ii_mono {a b : ℝ} {f g : ℝ → ℝ} (h : a < b) (k : ∀ x, f x ≤ g x) (c : Continuous f := by fun_prop) (d : Continuous g := by fun_prop) : ∫ x in a..b, f x ≤ ∫ x in a..b, g x :=
  intervalIntegral.integral_mono h.le (c.intervalIntegrable _ _) (d.intervalIntegrable _ _) k
lemma ii_add {a b : ℝ} {f g : ℝ → ℝ} (c : Continuous f) (d : Continuous g) : ∫ x in a..b, f x + g x = (∫ x in a..b, f x) + ∫ x in a..b, g x :=
  intervalIntegral.integral_add (c.intervalIntegrable _ _) (d.intervalIntegrable _ _)
lemma poin1 {a b k : ℝ} {f f' : ℝ → ℝ} (h : a < b) (k0 : 0 < k) (k1 : k * (b - a) < π) (d : ∀ x, HasDerivAt f (f' x) x) (c : Continuous f') :
    k ^ 2 * ∫ x in a..b, f x ^ 2 ≤ (∫ x in a..b, f' x ^ 2) + k ^ 2 / (b - a) * (∫ x in a..b, f x) ^ 2 := by
  have cf : Continuous f := continuous_iff_continuousAt.2 fun x => (d x).continuousAt
  have p := sub_pos.2 h
  --> p : 0 < b - a
  obtain ⟨μ, e⟩ : ∃ μ, ∫ x in a..b, f x = μ * (b - a) := ⟨_, (div_mul_cancel₀ _ p.ne').symm⟩
  obtain ⟨F, dF, Fa, Fb⟩ : ∃ F : ℝ → ℝ, (∀ x, HasDerivAt F (f x - μ * 1) x) ∧ F a = 0 ∧ F b = 0 :=
    ⟨_, fun x => (cf.integral_hasStrictDerivAt a x).hasDerivAt.fun_sub (((hasDerivAt_id' x).sub_const a).const_mul μ), by simp, by simp [e]⟩
  obtain ⟨t, dt⟩ : ∃ t : ℝ → ℝ, ∀ x ∈ Set.Icc a b, HasDerivAt t ((1 + t x ^ 2) * k) x := ⟨fun x => tan (k * (x - (a + b) / 2)), fun x hx => by
    --> x : ℝ;  hx : x ∈ Set.Icc a b
    --> ⊢ HasDerivAt (fun x => tan (k * (x - (a + b) / 2))) ((1 + (fun x => tan (k * (x - (a + b) / 2))) x ^ 2) * k) x
    have n : cos (k * (x - (a + b) / 2)) ≠ 0 := (cos_pos_of_mem_Ioo ⟨by nlinarith [hx.1], by nlinarith [hx.2]⟩).ne'
    have := (hasDerivAt_tan n).comp x (((hasDerivAt_id' x).sub_const _).const_mul k)
    --> this : HasDerivAt (tan ∘ fun y => k * (y - (a + b) / 2)) (1 / cos (k * (x - (a + b) / 2)) ^ 2 * (k * 1)) x
    rw [← inv_one_add_tan_sq n, one_div, inv_inv, mul_one] at this; /-> this : HasDerivAt (tan ∘ fun y => k * (y - (a + b) / 2)) ((1 + tan (k * (x - (a + b) / 2)) ^ 2) * k) x -/ exact this⟩
  have D (x hx) := (((dF x).fun_mul ((d x).sub_const μ)).const_mul (2 * k ^ 2)).fun_add (((dt x hx).fun_mul ((dF x).fun_mul (dF x))).const_mul (k ^ 3))
  --> D : ∀ x ∈ Set.Icc a b, HasDerivAt (fun i => 2 * k ^ 2 * (F i * (f i - μ)) + k ^ 3 * (t i * (F i * F i))) (2 * k ^ 2 * ((f x - μ * 1) * (f x - μ) + F x * f' x) + k ^ 3 * ((1 + t x ^ 2) * k * (F x * F x) + t x * ((f x - μ * 1) * F x + F x * (f x - μ * 1)))) x
  have := intervalIntegral.integral_le_sub_of_hasDeriv_right_of_le (φ := fun x => k ^ 2 * f x ^ 2 + (-2 * k ^ 2 * μ) * f x + (k * μ) ^ 2 + -1 * f' x ^ 2) h.le
    (fun x hx => (D x hx).continuousAt.continuousWithinAt) (fun x hx => (D x (Set.Ioo_subset_Icc_self hx)).hasDerivWithinAt) (Continuous.integrableOn_Icc (by fun_prop))
    fun x _ => by linarith [sq_nonneg (f' x + k ^ 2 * F x), sq_nonneg (k * (f x - μ + k * t x * F x))]
  --> this : ∫ (y : ℝ) in a..b, k ^ 2 * f y ^ 2 + -2 * k ^ 2 * μ * f y + (k * μ) ^ 2 + -1 * f' y ^ 2 ≤ 2 * k ^ 2 * (F b * (f b - μ)) + k ^ 3 * (t b * (F b * F b)) - (2 * k ^ 2 * (F a * (f a - μ)) + k ^ 3 * (t a * (F a * F a)))
  simp (disch := fun_prop) only [ii_add, intervalIntegral.integral_const_mul, intervalIntegral.integral_const, smul_eq_mul, Fa, Fb, e] at this ⊢
  --> this : (k ^ 2 * ∫ (x : ℝ) in a..b, f x ^ 2) + -2 * k ^ 2 * μ * (μ * (b - a)) + (b - a) * (k * μ) ^ 2 + -1 * ∫ (x : ℝ) in a..b, f' x ^ 2 ≤ 2 * k ^ 2 * (0 * (f b - μ)) + k ^ 3 * (t b * (0 * 0)) - (2 * k ^ 2 * (0 * (f a - μ)) + k ^ 3 * (t a * (0 * 0)))
  --> ⊢ k ^ 2 * ∫ (x : ℝ) in a..b, f x ^ 2 ≤ (∫ (x : ℝ) in a..b, f' x ^ 2) + k ^ 2 / (b - a) * (μ * (b - a)) ^ 2
  field_simp; /-> ⊢ k ^ 2 * ∫ (x : ℝ) in a..b, f x ^ 2 ≤ (∫ (x : ℝ) in a..b, f' x ^ 2) + k ^ 2 * (b - a) * μ ^ 2 -/ linarith
lemma cs_step {a b v : ℝ} {f D : ℝ → ℝ} (h : a < b) (k : ∀ x, f x ^ 2 ≤ v * D x) (c : Continuous f := by fun_prop) (d : Continuous D := by fun_prop) :
    (∫ x in a..b, f x) ^ 2 ≤ (b - a) * v * ∫ x in a..b, D x := by
  rw [mul_assoc]; refine disc fun t => ?_
  --> t : ℝ  ⊢ 2 * t * ∫ (x : ℝ) in a..b, f x ≤ t ^ 2 * (b - a) + v * ∫ (x : ℝ) in a..b, D x
  have := ii_mono h fun x => show 2 * t * f x ≤ t ^ 2 + v * D x by linarith [k x, sq_nonneg (t - f x)]
  --> this : ∫ (x : ℝ) in a..b, 2 * t * f x ≤ ∫ (x : ℝ) in a..b, t ^ 2 + v * D x
  simp (disch := fun_prop) only [ii_add, intervalIntegral.integral_const_mul, intervalIntegral.integral_const, smul_eq_mul] at this; /-> this : 2 * t * ∫ (x : ℝ) in a..b, f x ≤ (b - a) * t ^ 2 + v * ∫ (x : ℝ) in a..b, D x -/ linarith
lemma poin_step {a b k v : ℝ} {f f' A D E : ℝ → ℝ} (h : a < b) (k0 : 0 < k) (k1 : k * (b - a) < π) (v0 : 0 < v) (d : ∀ x, HasDerivAt f (f' x) x)
    (p : ∀ x, k ^ 2 * A x ≤ D x + k ^ 2 / v * f x ^ 2) (q : ∀ x, f' x ^ 2 ≤ v * E x)
    (c : Continuous f' := by fun_prop) (cA : Continuous A := by fun_prop) (cD : Continuous D := by fun_prop) (cE : Continuous E := by fun_prop) :
    k ^ 2 * ∫ x in a..b, A x ≤ (∫ x in a..b, E x + D x) + k ^ 2 / ((b - a) * v) * (∫ x in a..b, f x) ^ 2 := by
  have cf : Continuous f := continuous_iff_continuousAt.2 fun x => (d x).continuousAt
  have p := ii_mono h p; have q := ii_mono h q; have := sub_pos.2 h
  --> p : ∫ (x : ℝ) in a..b, k ^ 2 * A x ≤ ∫ (x : ℝ) in a..b, D x + k ^ 2 / v * f x ^ 2
  --> q : ∫ (x : ℝ) in a..b, f' x ^ 2 ≤ ∫ (x : ℝ) in a..b, v * E x;  this : 0 < b - a
  simp (disch := fun_prop) only [ii_add, intervalIntegral.integral_const_mul] at p q ⊢
  --> p : k ^ 2 * ∫ (x : ℝ) in a..b, A x ≤ (∫ (x : ℝ) in a..b, D x) + k ^ 2 / v * ∫ (x : ℝ) in a..b, f x ^ 2
  --> q : ∫ (x : ℝ) in a..b, f' x ^ 2 ≤ v * ∫ (x : ℝ) in a..b, E x
  --> ⊢ k ^ 2 * ∫ (x : ℝ) in a..b, A x ≤ ((∫ (x : ℝ) in a..b, E x) + ∫ (x : ℝ) in a..b, D x) + …
  grw [p, div_mul_eq_mul_div, poin1 h k0 k1 d c, q]; apply le_of_eq; field_simp; /-> ⊢ (∫ (x : ℝ) in a..b, D x) * v * (b - a) + ((v * ∫ (x : ℝ) in a..b, E x) * (b - a) + k ^ 2 * (∫ (x : ℝ) in a..b, f x) ^ 2) = v * (b - a) * … + k ^ 2 * (∫ (x : ℝ) in a..b, f x) ^ 2 -/ ring
lemma der_int {f f' : ℝ → ℝ → ℝ} (a b : ℝ) (d : ∀ x y, HasDerivAt (f · y) (f' x y) x) (x) (c : ∀ x, Continuous (f x) := by intro; fun_prop) (c' : Continuous fun p : ℝ × ℝ => f' p.1 p.2 := by fun_prop) :
    HasDerivAt (fun x => ∫ y in a..b, f x y) (∫ y in a..b, f' x y) x := by
  obtain ⟨C, h⟩ := ((isCompact_closedBall x 1).prod (isCompact_uIcc (a := a) (b := b))).exists_bound_of_continuousOn c'.continuousOn
  --> C : ℝ;  h : ∀ x_1 ∈ Metric.closedBall x 1 ×ˢ Set.uIcc a b, ‖f' x_1.1 x_1.2‖ ≤ C
  exact (intervalIntegral.hasDerivAt_integral_of_dominated_loc_of_deriv_le (bound := fun _ => C) (Metric.closedBall_mem_nhds x one_pos) (.of_forall fun x => (c x).aestronglyMeasurable)
    ((c x).intervalIntegrable _ _) (c'.comp (.prodMk_right x)).aestronglyMeasurable (ae_of_all _ fun y hy z hz => h (z, y) ⟨hz, Set.uIoc_subset_uIcc hy⟩) intervalIntegrable_const (ae_of_all _ fun y _ z _ => d z y)).2
def χ (x : ℕ) (d : ℕ) : ℝ → ℝ := ind (gx d (b0 x d)) (gx d (b1 x d))
def χ3 (K : ℕ) (x : Space) : ℝ := ∏ d : Fin 3, χ K d (x d)
def BI (K : ℕ) (f : Space → ℝ) : ℝ := ∫ x in gx 0 (b0 K 0)..gx 0 (b1 K 0), ∫ y in gx 1 (b0 K 1)..gx 1 (b1 K 1), ∫ z in gx 2 (b0 K 2)..gx 2 (b1 K 2), f (p3 x y z)
def InB (K : ℕ) (x : Space) : Prop := ∀ d : Fin 3, gx d (b0 K d) < x d ∧ x d ≤ gx d (b1 K d)
lemma χ3_in {K x} (h : InB K x) : χ3 K x = 1 := by simp [χ3, χ, ind_eq, h _]
lemma χ3_out {K x} (h : ¬InB K x) : χ3 K x = 0 := by
  obtain ⟨d, h⟩ := not_forall.1 h; /-> d : Fin 3;  h : ¬(gx (↑d) (b0 K ↑d) < x.ofLp d ∧ x.ofLp d ≤ gx (↑d) (b1 K ↑d)) -/ exact prod_eq_zero (mem_univ d) (by rw [χ, ind_eq, if_neg h])
def hat (d i a : ℕ) (x : ℝ) : ℝ := ind (gx d i) (gx d (i + 1)) x * itp (gx d i) (gx d (i + 1)) (dl a 0) (dl a 1) x
lemma hat_nn (d i a x) : 0 ≤ hat d i a x := by
  rw [hat, ind_eq]; split_ifs with h
  --> h : gx d i < x ∧ x ≤ gx d (i + 1)  ⊢ 0 ≤ 1 * itp (gx d i) (gx d (i + 1)) (dl a 0) (dl a 1) x
  · obtain ⟨t, _, _, -, e⟩ := itp_par h; rw [e]; unfold dl; /-> t : ℝ;  left✝¹ : 0 ≤ t;  left✝ : 0 ≤ 1 - t;  e : ∀ (u v : ℝ), itp (gx d i) (gx d (i + 1)) u v x = (1 - t) * u + t * v  ⊢ 0 ≤ 1 * ((1 - t) * ↑(if a = 0 then 1 else 0) + t * ↑(if a = 1 then 1 else 0)) -/ positivity
  --> h : ¬(gx d i < x ∧ x ≤ gx d (i + 1))  ⊢ 0 ≤ 0 * itp (gx d i) (gx d (i + 1)) (dl a 0) (dl a 1) x
  · simp
def InC (d i : ℕ) (x : ℝ) : Prop := gx d i < x ∧ x ≤ gx d (i + 1)
def hat3 (i j l : ℕ) (u : ℕ → ℕ → ℕ → ℝ) (x : Space) : ℝ := ∑ a ∈ range 2, ∑ b ∈ range 2, ∑ c ∈ range 2, u (i + a) (j + b) (l + c) * (hat 0 i a (x 0) * hat 1 j b (x 1) * hat 2 l c (x 2))
lemma hat3_mono {i j l} {u v : ℕ → ℕ → ℕ → ℝ} (h : ∀ a < 2, ∀ b < 2, ∀ c < 2, u (i + a) (j + b) (l + c) ≤ v (i + a) (j + b) (l + c)) (x) : hat3 i j l u x ≤ hat3 i j l v x :=
  sle fun _ a => sle fun _ b => sle fun _ c => mul_le_mul_of_nonneg_right (h _ a _ b _ c) (mul_nonneg (mul_nonneg (hat_nn ..) (hat_nn ..)) (hat_nn ..))
lemma hat3_zero (i j l x) : hat3 i j l (fun _ _ _ => 0) x = 0 := by simp [hat3]
lemma hat_one {d i x} (h : InC d i x) : hat d i 0 x = 1 - hat d i 1 x := by simp [hat, ind_eq, h.1, h.2, itp, dl]
lemma hat3_aff {i j l} {x : Space} (a : InC 0 i (x 0)) (b : InC 1 j (x 1)) (c : InC 2 l (x 2)) (s t : ℝ) (u : ℕ → ℕ → ℕ → ℝ) :
    hat3 i j l (fun i j l => s * u i j l + t) x = s * hat3 i j l u x + t := by
  simp only [hat3, sum2, hat_one a, hat_one b, hat_one c]; ring
def en1 (d i k : ℕ) (x : ℝ) : ℝ := hat d i 0 x * env d i k + hat d i 1 x * env d (i + 1) k
lemma env_ok {d i x} (h : InC d i x) (k) : if ac 0 k < 0 then g1 (GA (oA + k)) (GZ (oA + k) d) x ≤ en1 d i k x else 0 ≤ en1 d i k x ∧ en1 d i k x ≤ g1 (GA (oA + k)) (GZ (oA + k) d) x := by
  obtain ⟨t, t0, t1, ex, e⟩ := itp_par h
  --> t : ℝ;  t0 : 0 ≤ t;  t1 : 0 ≤ 1 - t;  ex : x = gx d i + t * (gx d (i + 1) - gx d i)
  --> e : ∀ (u v : ℝ), itp (gx d i) (gx d (i + 1)) u v x = (1 - t) * u + t * v
  rw [show en1 d i k x = (1 - t) * env d i k + t * env d (i + 1) k by simp [en1, hat, ind_eq, h.1, h.2, e, dl], ex]
  --> ⊢ if ac 0 k < 0 then g1 (GA (oA + k)) (GZ (oA + k) d) (gx d i + t * (gx d (i + 1) - gx d i)) ≤ (1 - t) * env d i k + t * env d (i + 1) k else 0 ≤ (1 - t) * env d i k + t * env d (i + 1) k ∧ (1 - t) * env d i k + t * env d (i + 1) k ≤ g1 (GA (oA + k)) (GZ (oA + k) d) (gx d i + t * (gx d (i + 1) - gx d i))
  unfold env AA; split_ifs
  --> h✝ : ac 0 k < 0
  --> ⊢ … ≤ (1 - t) * up (GA (oA + k)) (GZ (oA + k) d) (gx d i) (max (gh d i) (gh d (i - 1))) + t * up (GA (oA + k)) (GZ (oA + k) d) (gx d (i + 1)) (max (gh d (i + 1)) (gh d (i + 1 - 1)))
  · exact g1_up _ (GA_pos _) t0 t1 (h.1.le.trans h.2) (le_max_left _ _) (le_max_right _ _)
  --> h✝ : ¬ac 0 k < 0  ⊢ (long)
  · refine ⟨add_nonneg (mul_nonneg t1 (le_min (lo_nn ..) (lo_nn ..))) (mul_nonneg t0 (le_min (lo_nn ..) (lo_nn ..))), le_trans ?_ (g1_lo _ _ _ (GA_pos _) t0 t1)⟩
    --> ⊢ (1 - t) * min (lo (GA (oA + k)) (GZ (oA + k) d) (gx d i) (gx d (i + 1))) (lo (GA (oA + k)) (GZ (oA + k) d) (gx d i) (gx d (i - 1))) + t * min (lo (GA (oA + k)) (GZ (oA + k) d) (gx d (i + 1)) (gx d (i + 1 + 1))) (lo (GA (oA + k)) (GZ (oA + k) d) (gx d (i + 1)) (gx d (i + 1 - 1))) ≤ (1 - t) * lo (GA (oA + k)) (GZ (oA + k) d) (gx d i) (gx d (i + 1)) + t * lo (GA (oA + k)) (GZ (oA + k) d) (gx d (i + 1)) (gx d i)
    gcongr <;> simp
lemma va_apply (x) : -va 0 x = ∑ k ∈ range nA, -ac 0 k * G (oA + k) x := by simp [va, lin]
lemma cellW {i j l} {x : Space} (a : InC 0 i (x 0)) (b : InC 1 j (x 1)) (c : InC 2 l (x 2)) : -va 0 x - k0 ≤ hat3 i j l WN x := by
  have e := hat3_aff a b c 1 (-k0) fun i j l => ∑ k ∈ range nA, env2 i j k * env 2 l k
  --> e : hat3 i j l (fun i j l => 1 * ∑ k ∈ range nA, env2 i j k * env 2 l k + -k0) x = 1 * hat3 i j l (fun i j l => ∑ k ∈ range nA, env2 i j k * env 2 l k) x + -k0
  simp only [one_mul, ← sub_eq_add_neg] at e
  --> e : hat3 i j l (fun i j l => … - k0) x = … - k0
  unfold WN; rw [e, va_apply, sub_le_sub_iff_right]; simp only [hat3, sum_mul, sum_comm (t := range nA)]
  --> ⊢ ∑ k ∈ range nA, -ac 0 k * (G (oA + k)) x ≤ ∑ y ∈ range nA, ∑ x_1 ∈ range 2, ∑ x_2 ∈ range 2, ∑ x_3 ∈ range 2, env2 (i + x_1) (j + x_2) y * env 2 (l + x_3) y * (hat 0 i x_1 (x.ofLp 0) * hat 1 j x_2 (x.ofLp 1) * hat 2 l x_3 (x.ofLp 2))
  refine sle fun k _ => le_of_le_of_eq (b := -ac 0 k * (en1 0 i k (x 0) * en1 1 j k (x 1) * en1 2 l k (x 2))) ?_ (by simp only [sum2, en1, env2, add_zero]; /-> k : ℕ;  x✝ : k < nA  ⊢ (long) -/ ring)
  --> k : ℕ;  x✝ : k < nA
  --> ⊢ -ac 0 k * (G (oA + k)) x ≤ -ac 0 k * (en1 0 i k (x.ofLp 0) * en1 1 j k (x.ofLp 1) * en1 2 l k (x.ofLp 2))
  have a := env_ok a k; have b := env_ok b k; have c := env_ok c k
  --> a : if ac 0 k < 0 then g1 (GA (oA + k)) (GZ (oA + k) 0) (x.ofLp 0) ≤ en1 0 i k (x.ofLp 0) else 0 ≤ en1 0 i k (x.ofLp 0) ∧ en1 0 i k (x.ofLp 0) ≤ g1 (GA (oA + k)) (GZ (oA + k) 0) (x.ofLp 0)
  --> b : if ac 0 k < 0 then g1 (GA (oA + k)) (GZ (oA + k) 1) (x.ofLp 1) ≤ en1 1 j k (x.ofLp 1) else 0 ≤ en1 1 j k (x.ofLp 1) ∧ en1 1 j k (x.ofLp 1) ≤ g1 (GA (oA + k)) (GZ (oA + k) 1) (x.ofLp 1)
  --> c : if ac 0 k < 0 then g1 (GA (oA + k)) (GZ (oA + k) 2) (x.ofLp 2) ≤ en1 2 l k (x.ofLp 2) else 0 ≤ en1 2 l k (x.ofLp 2) ∧ en1 2 l k (x.ofLp 2) ≤ g1 (GA (oA + k)) (GZ (oA + k) 2) (x.ofLp 2)
  rw [G_apply, Fin.prod_univ_three]
  --> ⊢ -ac 0 k * (g1 (GA (oA + k)) (GZ (oA + k) ↑0) (x.ofLp 0) * g1 (GA (oA + k)) (GZ (oA + k) ↑1) (x.ofLp 1) * g1 (GA (oA + k)) (GZ (oA + k) ↑2) (x.ofLp 2)) ≤ …
  have M {a b c d e f : ℝ} (h : 0 ≤ a) (k : 0 ≤ b) (_ : 0 ≤ c) (p : a ≤ d) (q : b ≤ e) (_ : c ≤ f) : a * b * c ≤ d * e * f := by
    have := h.trans p; have := k.trans q; /-> this✝ : 0 ≤ d;  this : 0 ≤ e -/ gcongr
  split_ifs at a b c
  --> h✝ : ac 0 k < 0;  a : g1 (GA (oA + k)) (GZ (oA + k) 0) (x.ofLp 0) ≤ en1 0 i k (x.ofLp 0)
  --> b : g1 (GA (oA + k)) (GZ (oA + k) 1) (x.ofLp 1) ≤ en1 1 j k (x.ofLp 1)
  --> c : g1 (GA (oA + k)) (GZ (oA + k) 2) (x.ofLp 2) ≤ en1 2 l k (x.ofLp 2)
  · exact mul_le_mul_of_nonneg_left (M (g1_pos ..).le (g1_pos ..).le (g1_pos ..).le a b c) (by linarith)
  --> h✝ : ¬ac 0 k < 0
  --> a : 0 ≤ en1 0 i k (x.ofLp 0) ∧ en1 0 i k (x.ofLp 0) ≤ g1 (GA (oA + k)) (GZ (oA + k) 0) (x.ofLp 0)
  --> b : 0 ≤ en1 1 j k (x.ofLp 1) ∧ en1 1 j k (x.ofLp 1) ≤ g1 (GA (oA + k)) (GZ (oA + k) 1) (x.ofLp 1)
  --> c : 0 ≤ en1 2 l k (x.ofLp 2) ∧ en1 2 l k (x.ofLp 2) ≤ g1 (GA (oA + k)) (GZ (oA + k) 2) (x.ofLp 2)
  · exact mul_le_mul_of_nonpos_left (M a.1 b.1 c.1 a.2 b.2 c.2) (by linarith)
section Box
variable (F : Facts)
include F
lemma box_lt {K d} (h : K < nX) (hd : d < 3) : gx d (b0 K d) < gx d (b1 K d) := sub_pos.1 ((F.f_box K h).2.2.2.1 d hd).2.1
lemma box_hi {K} (h : K < nX) (f : S) : HI (fun x => χ3 K x * f x) (BI K f) := by
  obtain ⟨C, b⟩ := W1.bdd (S_dom f)
  --> C : ℝ;  b : ∀ (x : Space), |f x| ≤ C
  have i : Integrable fun x => χ3 K x * f x := (integrable_sep fun d => (ind_good _ _).1).mul_bdd f.continuous.aestronglyMeasurable (ae_of_all _ b)
  have j := e3_mp.symm.integrable_comp_of_integrable i
  --> j : Integrable ((fun x => χ3 K x * f x) ∘ ⇑e3.symm) volume
  refine ⟨i, (e3_mp.symm.integral_comp' _).symm.trans ((integral_prod _ j).trans ?_)⟩
  --> ⊢ ∫ (x : ℝ) (y : ℝ × ℝ), ((fun x => χ3 K x * f x) ∘ ⇑e3.symm) (x, y) = BI K ⇑f
  rw [BI, ← (ind_hi (box_lt F h (by omega)).le (by fun_prop)).2]
  --> ⊢ … = ∫ (x : ℝ), (fun x => ind (gx 0 (b0 K 0)) (gx 0 (b1 K 0)) x * ∫ (y : ℝ) in gx 1 (b0 K 1)..gx 1 (b1 K 1), ∫ (z : ℝ) in gx 2 (b0 K 2)..gx 2 (b1 K 2), f (p3 x y z)) x
  refine integral_congr_ae (j.prod_right_ae.mono fun x j => (integral_prod _ j).trans ?_)
  --> x : ℝ;  j : Integrable (fun y => ((fun x => χ3 K x * f x) ∘ ⇑e3.symm) (x, y)) volume
  --> ⊢ ∫ (x_1 : ℝ) (y : ℝ), … (x, x_1, y) = …
  dsimp only; rw [← (ind_hi (box_lt F h (by omega)).le (by fun_prop)).2, ← integral_const_mul]; congr 1; ext y
  --> y : ℝ  ⊢ ∫ (y_1 : ℝ), … (x, y, y_1) = … * (ind (gx 1 (b0 K 1)) (gx 1 (b1 K 1)) y * …)
  rw [← (ind_hi (box_lt F h (by omega)).le (by fun_prop)).2]
  --> ⊢ … = … * (… * ∫ (x_1 : ℝ), (fun x_2 => ind (gx 2 (b0 K 2)) (gx 2 (b1 K 2)) x_2 * f (p3 x y x_2)) x_1)
  simp [← integral_const_mul, e3_symm, χ3, χ, Fin.prod_univ_three, p3, mul_assoc]
lemma box_sq {K} (h : K < nX) (f : S) : HI (fun x => χ3 K x * f x ^ 2) (BI K fun x => f x ^ 2) := by
  simpa only [BI, sq, ml_apply] using box_hi F h (ml f f)
lemma poin3 {K} (h : K < nX) (f : S) : bkk K ^ 2 * BI K (fun x => f x ^ 2) ≤ (∑ k, BI K fun x => dd k f x ^ 2) + bkk K ^ 2 / bvol K * BI K f ^ 2 := by
  obtain ⟨k0, -, -, b, -⟩ := F.f_box K h
  --> k0 : 0 < bkk K;  b : ∀ d < 3, b1 K d ≤ gn d ∧ 0 < blen K d ∧ bkk K * blen K d < π
  obtain ⟨-, l0, m0⟩ := b 0 (by omega); obtain ⟨-, l1, m1⟩ := b 1 (by omega); obtain ⟨-, l2, m2⟩ := b 2 (by omega)
  --> l0 : 0 < blen K 0;  m0 : bkk K * blen K 0 < π;  l1 : 0 < blen K 1;  m1 : bkk K * blen K 1 < π
  --> l2 : 0 < blen K 2;  m2 : bkk K * blen K 2 < π
  unfold blen at l0 l1 l2 m0 m1 m2
  --> l0 : 0 < gx 0 (b1 K 0) - gx 0 (b0 K 0);  m0 : bkk K * (gx 0 (b1 K 0) - gx 0 (b0 K 0)) < π
  --> l1 : 0 < gx 1 (b1 K 1) - gx 1 (b0 K 1);  m1 : bkk K * (gx 1 (b1 K 1) - gx 1 (b0 K 1)) < π
  --> l2 : 0 < gx 2 (b1 K 2) - gx 2 (b0 K 2);  m2 : bkk K * (gx 2 (b1 K 2) - gx 2 (b0 K 2)) < π
  have c1 (g : S) (x y) := cs_step (sub_pos.1 l2) fun z => (one_mul (g (p3 x y z) ^ 2)).ge
  --> c1 : ∀ (g : S) (x y : ℝ), (∫ (x_1 : ℝ) in gx 2 (b0 K 2)..gx 2 (b1 K 2), g (p3 x y x_1)) ^ 2 ≤ (gx 2 (b1 K 2) - gx 2 (b0 K 2)) * 1 * ∫ (x_1 : ℝ) in gx 2 (b0 K 2)..gx 2 (b1 K 2), g (p3 x y x_1) ^ 2
  have c2 (g : S) (x) := cs_step (sub_pos.1 l1) (c1 g x)
  --> c2 : ∀ (g : S) (x : ℝ), (∫ (x_1 : ℝ) in gx 1 (b0 K 1)..gx 1 (b1 K 1), ∫ (x_2 : ℝ) in gx 2 (b0 K 2)..gx 2 (b1 K 2), g (p3 x x_1 x_2)) ^ 2 ≤ (gx 1 (b1 K 1) - gx 1 (b0 K 1)) * ((gx 2 (b1 K 2) - gx 2 (b0 K 2)) * 1) * ∫ (x_1 : ℝ) in gx 1 (b0 K 1)..gx 1 (b1 K 1), ∫ (x_2 : ℝ) in gx 2 (b0 K 2)..gx 2 (b1 K 2), g (p3 x x_1 x_2) ^ 2
  have p1 (x y) := poin_step (A := fun z => f (p3 x y z) ^ 2) (D := fun _ => 0) (sub_pos.1 l2) k0 m2 one_pos (d2 f x y) (by simp) (fun z => (one_mul _).ge)
  --> p1 : ∀ (x y : ℝ), bkk K ^ 2 * ∫ (x_1 : ℝ) in gx 2 (b0 K 2)..gx 2 (b1 K 2), f (p3 x y x_1) ^ 2 ≤ (∫ (x_1 : ℝ) in gx 2 (b0 K 2)..gx 2 (b1 K 2), ((dd 2) f) (p3 x y x_1) ^ 2 + 0) + bkk K ^ 2 / ((gx 2 (b1 K 2) - gx 2 (b0 K 2)) * 1) * (∫ (x_1 : ℝ) in gx 2 (b0 K 2)..gx 2 (b1 K 2), f (p3 x y x_1)) ^ 2
  have q1 (x y) := der_int (gx 2 (b0 K 2)) (gx 2 (b1 K 2)) (d1 f x) y
  --> q1 : ∀ (x y : ℝ), HasDerivAt (fun x_1 => ∫ (y : ℝ) in gx 2 (b0 K 2)..gx 2 (b1 K 2), f (p3 x x_1 y)) (∫ (y_1 : ℝ) in gx 2 (b0 K 2)..gx 2 (b1 K 2), ((dd 1) f) (p3 x y y_1)) y
  have q2 (x y) := der_int (gx 2 (b0 K 2)) (gx 2 (b1 K 2)) (fun x => d0 f x y) x
  --> q2 : ∀ (x y : ℝ), HasDerivAt (fun x => ∫ (y_1 : ℝ) in gx 2 (b0 K 2)..gx 2 (b1 K 2), f (p3 x y y_1)) (∫ (y_1 : ℝ) in gx 2 (b0 K 2)..gx 2 (b1 K 2), ((dd 0) f) (p3 x y y_1)) x
  have q3 (x) := der_int (gx 1 (b0 K 1)) (gx 1 (b1 K 1)) q2 x
  --> q3 : ∀ (x : ℝ), HasDerivAt (fun x => ∫ (y : ℝ) in gx 1 (b0 K 1)..gx 1 (b1 K 1), ∫ (y_1 : ℝ) in gx 2 (b0 K 2)..gx 2 (b1 K 2), f (p3 x y y_1)) (∫ (y : ℝ) in gx 1 (b0 K 1)..gx 1 (b1 K 1), ∫ (y_1 : ℝ) in gx 2 (b0 K 2)..gx 2 (b1 K 2), ((dd 0) f) (p3 x y y_1)) x
  have p2 (x) := poin_step (sub_pos.1 l1) k0 m1 (mul_pos l2 one_pos) (q1 x) (p1 x) (c1 _ x)
  refine (poin_step (sub_pos.1 l0) k0 m0 (mul_pos l1 (mul_pos l2 one_pos)) q3 p2 (c2 _)).trans_eq ?_
  simp only [add_zero]
  simp (disch := fun_prop) only [ii_add, BI, Fin.sum_univ_three, bvol, blen, mul_one, mul_assoc, add_assoc]
  rw [ii_add (by fun_prop) (by fun_prop), add_assoc, add_right_inj, ← add_assoc, add_left_inj, ← ii_add (by fun_prop) (by fun_prop)]
  refine intervalIntegral.integral_congr fun x _ => ii_add ?_ ?_ <;> fun_prop
lemma hat_hi {d i a} (hd : d < 3) (hi : i < gn d) (ha : a < 2) : HI (hat d i a) (gh d i / 2) := by
  have p := (F.f_grid d hd).1 i hi
  --> p : 0 < gh d i
  unfold gh hat at *; generalize gx d i = l at *; generalize gx d (i + 1) = r at *
  --> l r : ℝ;  p : 0 < r - l  ⊢ HI (fun x => ind l r x * itp l r (dl a 0) (dl a 1) x) ((r - l) / 2)
  refine (ind_hi (sub_pos.1 p).le (by unfold itp; fun_prop)).eq (fun _ => rfl) ?_
  --> ⊢ ∫ (x : ℝ) in l..r, itp l r (dl a 0) (dl a 1) x = (r - l) / 2
  simp (disch := fun_prop) only [show ∀ u v x, itp l r u v x = u + (v - u) * ((x - l) / (r - l)) by intros; unfold itp; ring, ii_add]
  --> ⊢ (∫ (x : ℝ) in l..r, dl a 0) + ∫ (x : ℝ) in l..r, (dl a 1 - dl a 0) * ((x - l) / (r - l)) = (r - l) / 2
  interval_cases a <;> simp [dl] <;> field_simp <;> ring
lemma box_cell {K x} (h : InB K x) (d : Fin 3) : ∃ i < bn K d, InC d (b0 K d + i) (x d) := find_cell (fun i => gx d (b0 K d + i)) (h d).1 (h d).2
lemma box_pot {K} (h : K < nX) (f : S) : BI K (ml (-ml (va 0) f - k0 • f) f) ≤ eta * (∑ k, BI K fun x => dd k f x ^ 2) + bd K * BI K f ^ 2 := by
  obtain ⟨-, -, pI, b, w, -, hd⟩ := F.f_box K h
  --> pI : 0 < boxI K;  b : ∀ d < 3, b1 K d ≤ gn d ∧ 0 < blen K d ∧ bkk K * blen K d < π
  --> w : ∀ i < bn K 0 + 1, ∀ j < bn K 1 + 1, ∀ l < bn K 2 + 1, WN (b0 K 0 + i) (b0 K 1 + j) (b0 K 2 + l) < eta * bkk K ^ 2
  --> hd : eta * bkk K ^ 2 / bvol K - 1 / boxI K ≤ bd K
  have P := mul_le_mul_of_nonneg_left (poin3 F h f) F.f_par.2.2.1.le
  --> P : eta * (bkk K ^ 2 * BI K fun x => f x ^ 2) ≤ eta * ((∑ k, BI K fun x => ((dd k) f) x ^ 2) + bkk K ^ 2 / bvol K * BI K ⇑f ^ 2)
  replace hd := mul_le_mul_of_nonneg_right hd (sq_nonneg (BI K f))
  --> hd : (eta * bkk K ^ 2 / bvol K - 1 / boxI K) * BI K ⇑f ^ 2 ≤ bd K * BI K ⇑f ^ 2
  suffices BI K (ml (-ml (va 0) f - k0 • f) f) ≤ eta * bkk K ^ 2 * BI K (fun x => f x ^ 2) - 1 / boxI K * BI K f ^ 2 by simp only [div_eq_mul_inv] at *; /-> P : … ≤ eta * (… + bkk K ^ 2 * (bvol K)⁻¹ * BI K ⇑f ^ 2);  hd : (eta * bkk K ^ 2 * (bvol K)⁻¹ - 1 * (boxI K)⁻¹) * BI K ⇑f ^ 2 ≤ bd K * BI K ⇑f ^ 2;  this : BI K ⇑((ml (-(ml (va 0)) f - k0 • f)) f) ≤ (eta * bkk K ^ 2 * BI K fun x => f x ^ 2) - 1 * (boxI K)⁻¹ * BI K ⇑f ^ 2 -/ linarith
  have T : HI (fun x => ∑ i ∈ range (bn K 0), ∑ j ∈ range (bn K 1), ∑ l ∈ range (bn K 2), hat3 (b0 K 0 + i) (b0 K 1 + j) (b0 K 2 + l) (fun i j l => 1 / (eta * bkk K ^ 2 - WN i j l)) x) (boxI K) := by
    refine .sumr fun i hi => .sumr fun j hj => .sumr fun l hl => ?_
    --> i : ℕ;  hi : i < bn K 0;  j : ℕ;  hj : j < bn K 1;  l : ℕ;  hl : l < bn K 2
    --> ⊢ HI (hat3 (b0 K 0 + i) (b0 K 1 + j) (b0 K 2 + l) fun i j l => 1 / (eta * bkk K ^ 2 - WN i j l)) (cellI (eta * bkk K ^ 2) (b0 K 0 + i) (b0 K 1 + j) (b0 K 2 + l))
    simp only [cellI, mul_sum]; refine .sumr fun a ha => .sumr fun e he => .sumr fun c hc => ?_
    --> a : ℕ;  ha : a < 2;  e : ℕ;  he : e < 2;  c : ℕ;  hc : c < 2
    --> ⊢ HI (fun x => (fun i j l => 1 / (eta * bkk K ^ 2 - WN i j l)) (b0 K 0 + i + a) (b0 K 1 + j + e) (b0 K 2 + l + c) * (hat 0 (b0 K 0 + i) a (x.ofLp 0) * hat 1 (b0 K 1 + j) e (x.ofLp 1) * hat 2 (b0 K 2 + l) c (x.ofLp 2))) (gh 0 (b0 K 0 + i) * gh 1 (b0 K 1 + j) * gh 2 (b0 K 2 + l) / 8 * (1 / (eta * bkk K ^ 2 - WN (b0 K 0 + i + a) (b0 K 1 + j + e) (b0 K 2 + l + c))))
    have H {d i a} (hi : i < bn K d) (hd : d < 3) := hat_hi F (a := a) hd (lt_of_lt_of_le (Nat.add_lt_add_left hi _) (b d hd).1)
    --> H : ∀ {d i a : ℕ}, i < bn K d → d < 3 → a < 2 → HI (hat d (b0 K d + i) a) (gh d (b0 K d + i) / 2)
    refine ((HI.sep (f := ![hat 0 (b0 K 0 + i) a, hat 1 (b0 K 1 + j) e, hat 2 (b0 K 2 + l) c]) (v := ![gh 0 (b0 K 0 + i) / 2, gh 1 (b0 K 1 + j) / 2, gh 2 (b0 K 2 + l) / 2]) (Fin.forall_fin_succ.2 ⟨H hi (by omega) ha, Fin.forall_fin_two.2 ⟨H hj (by omega) he, H hl (by omega) hc⟩⟩)).mul
      (1 / (eta * bkk K ^ 2 - WN (b0 K 0 + i + a) (b0 K 1 + j + e) (b0 K 2 + l + c)))).eq (fun x => ?_) ?_ <;> simp [Fin.prod_univ_three]
    --> ⊢ …⁻¹ * (gh 0 (b0 K 0 + i) / 2 * (gh 1 (b0 K 1 + j) / 2) * (gh 2 (b0 K 2 + l) / 2)) = gh 0 (b0 K 0 + i) * gh 1 (b0 K 1 + j) * gh 2 (b0 K 2 + l) / 8 * (eta * bkk K ^ 2 - WN (b0 K 0 + i + a) (b0 K 1 + j + e) (b0 K 2 + l + c))⁻¹
    ring
  clear P hd; generalize eta * bkk K ^ 2 = o at *
  --> o : ℝ
  --> w : ∀ i < bn K 0 + 1, ∀ j < bn K 1 + 1, ∀ l < bn K 2 + 1, WN (b0 K 0 + i) (b0 K 1 + j) (b0 K 2 + l) < o
  --> T : HI (fun x => ∑ i ∈ range (bn K 0), ∑ j ∈ range (bn K 1), ∑ l ∈ range (bn K 2), hat3 (b0 K 0 + i) (b0 K 1 + j) (b0 K 2 + l) (fun i j l => 1 / (o - WN i j l)) x) (boxI K)
  --> ⊢ BI K ⇑((ml (-(ml (va 0)) f - k0 • f)) f) ≤ (o * BI K fun x => f x ^ 2) - 1 / boxI K * BI K ⇑f ^ 2
  replace w {i j l} (hi : i < bn K 0) (hj : j < bn K 1) (hl : l < bn K 2) {a b c} (ha : a < 2) (hb : b < 2) (hc : c < 2) : 0 < o - WN (b0 K 0 + i + a) (b0 K 1 + j + b) (b0 K 2 + l + c) := by
    simp only [add_assoc, sub_pos]; /-> ⊢ WN (b0 K 0 + (i + a)) (b0 K 1 + (j + b)) (b0 K 2 + (l + c)) < o -/ apply w <;> omega
  have n (x) {i} (hi : i < bn K 0) {j} (hj : j < bn K 1) (l) (hl : l < bn K 2) : 0 ≤ hat3 (b0 K 0 + i) (b0 K 1 + j) (b0 K 2 + l) (fun i j l => 1 / (o - WN i j l)) x :=
    (hat3_zero ..).ge.trans (hat3_mono (fun _ a _ b _ c => one_div_nonneg.2 (w hi hj hl a b c).le) x)
  obtain ⟨t, ht⟩ : ∃ t, BI K f = t * boxI K := ⟨_, (div_mul_cancel₀ _ pI.ne').symm⟩
  refine ((box_hi F h _).le ((((box_sq F h f).mul o).add ((box_hi F h f).mul (-2 * t))).add (T.mul (t ^ 2))) fun x => ?_).trans_eq (by rw [ht]; field_simp; /-> ⊢ (o * BI K fun x => f x ^ 2) + -(2 * t ^ 2 * boxI K) + t ^ 2 * boxI K = (o * BI K fun x => f x ^ 2) - t ^ 2 * boxI K -/ ring)
  --> x : Space
  --> ⊢ χ3 K x * ((ml (-(ml (va 0)) f - k0 • f)) f) x ≤ o * (χ3 K x * f x ^ 2) + -2 * t * (χ3 K x * f x) + t ^ 2 * ∑ i ∈ range (bn K 0), ∑ j ∈ range (bn K 1), ∑ l ∈ range (bn K 2), hat3 (b0 K 0 + i) (b0 K 1 + j) (b0 K 2 + l) (fun i j l => 1 / (o - WN i j l)) x
  by_cases e : InB K x
  --> e : InB K x
  · obtain ⟨i, hi, ci⟩ := box_cell F e 0; obtain ⟨j, hj, cj⟩ := box_cell F e 1; obtain ⟨l, hl, cl⟩ := box_cell F e 2
    --> i : ℕ;  hi : i < bn K ↑0;  ci : InC (↑0) (b0 K ↑0 + i) (x.ofLp 0);  j : ℕ;  hj : j < bn K ↑1
    --> cj : InC (↑1) (b0 K ↑1 + j) (x.ofLp 1);  l : ℕ;  hl : l < bn K ↑2
    --> cl : InC (↑2) (b0 K ↑2 + l) (x.ofLp 2)
    simp only [Fin.val_zero, Fin.val_one, Fin.val_two] at hi hj hl ci cj cl
    --> hi : i < bn K 0;  ci : InC 0 (b0 K 0 + i) (x.ofLp 0);  hj : j < bn K 1
    --> cj : InC 1 (b0 K 1 + j) (x.ofLp 1);  hl : l < bn K 2;  cl : InC 2 (b0 K 2 + l) (x.ofLp 2)
    have s {n i} {f : ℕ → ℝ} (h : i < n) (k : ∀ i < n, 0 ≤ f i) : f i ≤ ∑ i ∈ range n, f i := single_le_sum (by simpa using k) (by simpa)
    grw [← s hi fun _ a => snn fun _ b => snn (n x a b), ← s hj fun _ b => snn (n x hi b), ← s hl (n x hi hj), χ3_in e]
    --> ⊢ 1 * … ≤ o * (1 * f x ^ 2) + -2 * t * (1 * f x) + t ^ 2 * …
    have k := hat3_mono (i := b0 K 0 + i) (j := b0 K 1 + j) (l := b0 K 2 + l) (u := fun i j l => f x ^ 2 * WN i j l + 2 * t * f x) (v := fun i j l => t ^ 2 * (1 / (o - WN i j l)) + o * f x ^ 2) (fun _ a _ b _ c => by
      --> a : x✝² < 2;  b : x✝¹ < 2;  c : x✝ < 2
      --> ⊢ f x ^ 2 * WN (b0 K 0 + i + x✝²) (b0 K 1 + j + x✝¹) (b0 K 2 + l + x✝) + 2 * t * f x ≤ t ^ 2 * (1 / (o - WN (b0 K 0 + i + x✝²) (b0 K 1 + j + x✝¹) (b0 K 2 + l + x✝))) + o * f x ^ 2
      have p := w hi hj hl a b c
      --> p : 0 < o - WN (b0 K 0 + i + x✝²) (b0 K 1 + j + x✝¹) (b0 K 2 + l + x✝)
      generalize WN _ _ _ = W at p ⊢
      --> W : ℝ;  p : 0 < o - W  ⊢ f x ^ 2 * W + 2 * t * f x ≤ t ^ 2 * (1 / (o - W)) + o * f x ^ 2
      field_simp; linarith [sq_nonneg (t - (o - W) * f x)]) x
    --> k : hat3 (b0 K 0 + i) (b0 K 1 + j) (b0 K 2 + l) (fun i j l => f x ^ 2 * WN i j l + 2 * t * f x) x ≤ hat3 (b0 K 0 + i) (b0 K 1 + j) (b0 K 2 + l) (fun i j l => t ^ 2 * (1 / (o - WN i j l)) + o * f x ^ 2) x
    simp only [hat3_aff ci cj cl] at k
    --> k : f x ^ 2 * hat3 (b0 K 0 + i) (b0 K 1 + j) (b0 K 2 + l) WN x + 2 * t * f x ≤ t ^ 2 * hat3 (b0 K 0 + i) (b0 K 1 + j) (b0 K 2 + l) (fun i j l => 1 / (o - WN i j l)) x + o * f x ^ 2
    simp only [ml_apply, SchwartzMap.sub_apply, SchwartzMap.neg_apply, SchwartzMap.smul_apply, smul_eq_mul]
    --> ⊢ 1 * ((-((va 0) x * f x) - k0 * f x) * f x) ≤ …
    linarith [mul_le_mul_of_nonneg_left (cellW ci cj cl) (sq_nonneg (f x))]
  --> e : ¬InB K x
  · simpa [χ3_out e] using mul_nonneg (sq_nonneg t) (snn fun _ a => snn fun _ b => snn (n x a b))
lemma gx_lt {d i j x} (hd : d < 3) (hi : i ≤ gn d) (a : gx d i < x) (b : x ≤ gx d j) : i < j := by
  by_contra! h
  --> h : j ≤ i  ⊢ False
  induction i, h using Nat.le_induction with
  --> hi : j ≤ gn d;  a : gx d j < x
  | base => linarith
  --> ih : i ≤ gn d → gx d i < x → False;  hi : i + 1 ≤ gn d;  a : gx d (i + 1) < x
  | succ i _ ih => exact ih (by omega) ((sub_pos.1 ((F.f_grid d hd).1 i hi)).trans a)
lemma box_cases (x) : (∑ K ∈ range nX, χ3 K x = 1) ∨ (∑ K ∈ range nX, χ3 K x = 0 ∧ -va 0 x - k0 ≤ 0) := by
  by_cases h : ∃ K < nX, InB K x
  --> h : ∃ K < nX, InB K x
  · obtain ⟨K, hK, a⟩ := h; left
    --> K : ℕ;  hK : K < nX;  a : InB K x  ⊢ ∑ K ∈ range nX, χ3 K x = 1
    rw [sum_eq_single_of_mem K (mem_range.2 hK) fun L hL n => χ3_out fun b => n ?_, χ3_in a]
    --> L : ℕ;  hL : L ∈ range nX;  n : L ≠ K;  b : InB L x  ⊢ L = K
    rw [mem_range] at hL
    --> hL : L < nX
    choose i hi ci using box_cell F a; choose j hj cj using box_cell F b
    --> i : Fin 3 → ℕ;  hi : ∀ (d : Fin 3), i d < bn K ↑d
    --> ci : ∀ (d : Fin 3), InC (↑d) (b0 K ↑d + i d) (x.ofLp d);  j : Fin 3 → ℕ
    --> hj : ∀ (d : Fin 3), j d < bn L ↑d;  cj : ∀ (d : Fin 3), InC (↑d) (b0 L ↑d + j d) (x.ofLp d)
    have e (d : Fin 3) : b0 L d + j d = b0 K d + i d := by
      have a := ((F.f_box K hK).2.2.2.1 d d.2).1; have b := ((F.f_box L hL).2.2.2.1 d d.2).1; have := hi d; have := hj d
      --> a : b1 K ↑d ≤ gn ↑d;  b : b1 L ↑d ≤ gn ↑d;  this✝ : i d < bn K ↑d;  this : j d < bn L ↑d
      unfold b1 at a b
      --> a : b0 K ↑d + bn K ↑d ≤ gn ↑d;  b : b0 L ↑d + bn L ↑d ≤ gn ↑d
      have := gx_lt F d.2 (by omega) (ci d).1 (cj d).2; have := gx_lt F d.2 (by omega) (cj d).1 (ci d).2; /-> this✝ : b0 K ↑d + i d < b0 L ↑d + j d + 1;  this : b0 L ↑d + j d < b0 K ↑d + i d + 1 -/ omega
    refine ((F.f_box L hL).2.2.2.2.2.1 _ (hj 0) _ (hj 1) _ (hj 2)).symm.trans (Eq.trans ?_ ((F.f_box K hK).2.2.2.2.2.1 _ (hi 0) _ (hi 1) _ (hi 2)))
    --> ⊢ own (b0 L 0 + j 0) (b0 L 1 + j 1) (b0 L 2 + j 2) = own (b0 K 0 + i 0) (b0 K 1 + i 1) (b0 K 2 + i 2)
    exact congr (congrArg₂ own (e 0) (e 1)) (e 2)
  --> h : ¬∃ K < nX, InB K x
  refine .inr ⟨sum_eq_zero fun K hK => χ3_out fun a => h ⟨K, mem_range.1 hK, a⟩, ?_⟩
  --> ⊢ -(va 0) x - k0 ≤ 0
  by_cases g : ∀ d : Fin 3, gx d 0 < x d ∧ x d ≤ gx d (gn d)
  --> g : ∀ (d : Fin 3), gx (↑d) 0 < x.ofLp d ∧ x.ofLp d ≤ gx (↑d) (gn ↑d)
  · choose i hi ci using fun d : Fin 3 => find_cell (gx d) (g d).1 (g d).2
    --> i : Fin 3 → ℕ;  hi : ∀ (d : Fin 3), i d < gn ↑d
    --> ci : ∀ (d : Fin 3), gx (↑d) (i d) < x.ofLp d ∧ x.ofLp d ≤ gx (↑d) (i d + 1)
    have o := F.f_own _ (hi 0) _ (hi 1) _ (hi 2)
    --> o : if own (i 0) (i 1) (i 2) < nX then b0 (own (i 0) (i 1) (i 2)) 0 ≤ i 0 ∧ i 0 < b1 (own (i 0) (i 1) (i 2)) 0 ∧ b0 (own (i 0) (i 1) (i 2)) 1 ≤ i 1 ∧ i 1 < b1 (own (i 0) (i 1) (i 2)) 1 ∧ b0 (own (i 0) (i 1) (i 2)) 2 ≤ i 2 ∧ i 2 < b1 (own (i 0) (i 1) (i 2)) 2 else ∀ a < 2, ∀ b < 2, ∀ c < 2, WN (i 0 + a) (i 1 + b) (i 2 + c) ≤ 0
    generalize own _ _ _ = K at o
    --> K : ℕ
    --> o : if K < nX then b0 K 0 ≤ i 0 ∧ i 0 < b1 K 0 ∧ b0 K 1 ≤ i 1 ∧ i 1 < b1 K 1 ∧ b0 K 2 ≤ i 2 ∧ i 2 < b1 K 2 else …
    split_ifs at o with hK
    --> hK : K < nX
    --> o : b0 K 0 ≤ i 0 ∧ i 0 < b1 K 0 ∧ b0 K 1 ≤ i 1 ∧ i 1 < b1 K 1 ∧ b0 K 2 ≤ i 2 ∧ i 2 < b1 K 2
    · refine (h ⟨K, hK, fun d => ?_⟩).elim
      --> d : Fin 3  ⊢ gx (↑d) (b0 K ↑d) < x.ofLp d ∧ x.ofLp d ≤ gx (↑d) (b1 K ↑d)
      have a := ((F.f_box K hK).2.2.2.1 d d.2).1
      --> a : b1 K ↑d ≤ gn ↑d
      have b : b0 K d ≤ i d ∧ i d < b1 K d := by fin_cases d <;> simp [o]
      constructor <;> by_contra! c
      --> c : x.ofLp d ≤ gx (↑d) (b0 K ↑d)  ⊢ False
      · have := gx_lt F d.2 (j := b0 K d) (by omega) (ci d).1 c; /-> this : i d < b0 K ↑d -/ omega
      --> c : gx (↑d) (b1 K ↑d) < x.ofLp d  ⊢ False
      · have := gx_lt F d.2 a c (ci d).2; /-> this : b1 K ↑d < i d + 1 -/ omega
    --> hK : ¬K < nX;  o : ∀ a < 2, ∀ b < 2, ∀ c < 2, WN (i 0 + a) (i 1 + b) (i 2 + c) ≤ 0
    · exact (cellW (ci 0) (ci 1) (ci 2)).trans ((hat3_mono (v := fun _ _ _ => 0) o x).trans_eq (hat3_zero ..))
  --> g : ¬∀ (d : Fin 3), gx (↑d) 0 < x.ofLp d ∧ x.ofLp d ≤ gx (↑d) (gn ↑d)
  obtain ⟨d, g⟩ := not_forall.1 g
  --> d : Fin 3;  g : ¬(gx (↑d) 0 < x.ofLp d ∧ x.ofLp d ≤ gx (↑d) (gn ↑d))
  obtain ⟨-, a, b⟩ := F.f_grid d d.2
  --> a : ∀ k < nA, gx (↑d) 0 ≤ GZ (oA + k) ↑d ∧ GZ (oA + k) ↑d ≤ gx (↑d) (gn ↑d)
  --> b : ∑ k ∈ range nA, |ac 0 k| * (g1 (AA k) (GZ (oA + k) ↑d) (gx (↑d) 0) + g1 (AA k) (GZ (oA + k) ↑d) (gx (↑d) (gn ↑d))) ≤ k0
  rw [sub_nonpos, va_apply]; refine (sle fun k hk => ?_).trans b
  --> k : ℕ;  hk : k < nA
  --> ⊢ -ac 0 k * (G (oA + k)) x ≤ |ac 0 k| * (g1 (AA k) (GZ (oA + k) ↑d) (gx (↑d) 0) + g1 (AA k) (GZ (oA + k) ↑d) (gx (↑d) (gn ↑d)))
  rw [G_apply]; refine mul_le_mul (neg_le_abs _) (le_trans ?_ (g1_out (GA_pos _) (a k hk) g)) (prod_nonneg fun _ _ => (g1_pos ..).le) (abs_nonneg _)
  --> ⊢ ∏ d, g1 (GA (oA + k)) (GZ (oA + k) ↑d) (x.ofLp d) ≤ g1 (AA k) (GZ (oA + k) ↑d) (x.ofLp d)
  rw [← mul_prod_erase _ _ (mem_univ d)]
  --> ⊢ … * ∏ x_1 ∈ univ.erase d, g1 (GA (oA + k)) (GZ (oA + k) ↑x_1) (x.ofLp x_1) ≤ …
  exact mul_le_of_le_one_right (g1_pos ..).le (prod_le_one (fun _ _ => (g1_pos ..).le) fun _ _ => ((g1_good (GA_pos _) _).2 _).2)
lemma boxes (f : S) : -ip (ml (va 0) f) f - k0 * ip f f ≤ eta * kin f f + ∑ K ∈ range nX, bd K * BI K f ^ 2 := by
  have hi (f g : S) : HI (fun x => f x * g x) (ip f g) := ⟨int2 f g, (ip_def ..).symm⟩
  have a := (hi (-ml (va 0) f - k0 • f) f).le (.sumr fun K h => box_hi F h (ml (-ml (va 0) f - k0 • f) f)) fun x => by
    --> x : Space
    --> ⊢ (-(ml (va 0)) f - k0 • f) x * f x ≤ ∑ i ∈ range nX, χ3 i x * ((ml (-(ml (va 0)) f - k0 • f)) f) x
    rw [← sum_mul, ml_apply]; rcases box_cases F x with e | ⟨e, k⟩ <;> simp [e]
    --> e : ∑ K ∈ range nX, χ3 K x = 0;  k : -(va 0) x - k0 ≤ 0  ⊢ (-((va 0) x * f x) - k0 * f x) * f x ≤ 0
    nlinarith [mul_self_nonneg (f x)]
  --> a : (ip (-(ml (va 0)) f - k0 • f)) f ≤ ∑ i ∈ range nX, BI i ⇑((ml (-(ml (va 0)) f - k0 • f)) f)
  have b : ∑ K ∈ range nX, ∑ k, BI K (fun x => dd k f x ^ 2) ≤ kin f f := by
    rw [sum_comm, kin_def]; refine sum_le_sum fun k _ => (HI.sumr fun K h => box_sq F h _).le (hi _ _) fun x => ?_
    --> k : Fin 3;  x✝ : k ∈ univ;  x : Space
    --> ⊢ ∑ i ∈ range nX, χ3 i x * ((dd k) f) x ^ 2 ≤ ((dd k) f) x * ((dd k) f) x
    rw [← sum_mul]; /-> ⊢ (∑ i ∈ range nX, χ3 i x) * ((dd k) f) x ^ 2 ≤ ((dd k) f) x * ((dd k) f) x -/ rcases box_cases F x with e | ⟨e, -⟩ <;> simp [e, sq, mul_self_nonneg]
  grw [sle fun K h => box_pot F h f, sum_add_distrib, ← mul_sum] at a
  --> a : (ip (-(ml (va 0)) f - k0 • f)) f ≤ (eta * ∑ i ∈ range nX, ∑ k, BI i fun x => ((dd k) f) x ^ 2) + ∑ x ∈ range nX, bd x * BI x ⇑f ^ 2
  have := F.f_par.2.2.1; grw [b] at a; /-> a : (ip (-(ml (va 0)) f - k0 • f)) f ≤ eta * (kin f) f + ∑ x ∈ range nX, bd x * BI x ⇑f ^ 2;  this : 0 < eta -/ simpa using a
end Box

/-! ## Replacing the exact potentials by short sums -/
def g3 (a : ℝ) (z : ℕ → ℝ) (x : Space) : ℝ := ∏ d : Fin 3, g1 a (z d) (x d)
lemma g3_nn (a z x) : 0 ≤ g3 a z x := prod_nonneg fun _ _ => (g1_pos ..).le
def corners : Finset (Fin 3 → ℕ) := Fintype.piFinset fun _ => range 2
lemma corner_lt {p} (h : p ∈ corners) (d) : p d < 2 := mem_range.1 (Fintype.mem_piFinset.1 h d)
lemma cell_env {o : ℕ} {i : Fin 3 → ℕ} {x : Space} (h : ∀ d : Fin 3, InC (o + d) (i d) (x d)) : ∃ τ : (Fin 3 → ℕ) → ℝ, (∀ p, 0 ≤ τ p) ∧ ∑ p ∈ corners, τ p = 1 ∧
    ∀ n (c a : ℕ → ℝ) (z : ℕ → ℕ → ℝ), (∀ k < n, 0 < a k) → ∑ k ∈ range n, c k * g3 (a k) (z k) x ≤ ∑ p ∈ corners, τ p * ∑ k ∈ range n, c k * ∏ d : Fin 3, ev (c k) (a k) (z k d) (o + d) (i d + p d) := by
  choose t t0 t1 ex _ using fun d => itp_par (h d)
  --> t : Fin 3 → ℝ;  t0 : ∀ (d : Fin 3), 0 ≤ t d;  t1 : ∀ (d : Fin 3), 0 ≤ 1 - t d
  --> ex : ∀ (d : Fin 3), x.ofLp d = gx (o + ↑d) (i d) + t d * (gx (o + ↑d) (i d + 1) - gx (o + ↑d) (i d))
  --> a✝ : ∀ (d : Fin 3) (u v : ℝ), itp (gx (o + ↑d) (i d)) (gx (o + ↑d) (i d + 1)) u v (x.ofLp d) = (1 - t d) * u + t d * v
  let w (d) (a : ℕ) := if a = 0 then 1 - t d else t d
  refine ⟨fun p => ∏ d, w d (p d), fun p => prod_nonneg fun d _ => ite_nonneg (t1 d) (t0 d), by rw [corners, ← prod_univ_sum]; simp [sum2, w], fun n c a z ha => ?_⟩
  --> n : ℕ;  c a : ℕ → ℝ;  z : ℕ → ℕ → ℝ;  ha : ∀ k < n, 0 < a k
  --> ⊢ … ≤ ∑ p ∈ corners, (fun p => ∏ d, w d (p d)) p * …
  simp only [mul_sum]; rw [sum_comm]; refine sle fun k hk => ?_
  --> k : ℕ;  hk : k < n
  --> ⊢ c k * g3 (a k) (z k) x ≤ ∑ x ∈ corners, (∏ d, w d (x d)) * (c k * ∏ d, ev (c k) (a k) (z k ↑d) (o + ↑d) (i d + x d))
  simp only [mul_left_comm _ (c k), ← mul_sum, ← prod_mul_distrib]
  --> ⊢ c k * g3 (a k) (z k) x ≤ c k * ∑ i_1 ∈ corners, ∏ x, w x (i_1 x) * ev (c k) (a k) (z k ↑x) (o + ↑x) (i x + i_1 x)
  rw [corners, ← prod_univ_sum _ fun (d : Fin 3) b => w d b * ev (c k) (a k) (z k d) (o + d) (i d + b)]
  --> ⊢ c k * g3 (a k) (z k) x ≤ c k * ∏ i_1, ∑ j ∈ range 2, w i_1 j * ev (c k) (a k) (z k ↑i_1) (o + ↑i_1) (i i_1 + j)
  simp only [sum2, w, if_true, one_ne_zero, if_false, ev, add_zero]
  split_ifs with s
  --> s : 0 < c k
  --> ⊢ c k * g3 (a k) (z k) x ≤ c k * ∏ x, ((1 - t x) * up (a k) (z k ↑x) (gx (o + ↑x) (i x)) (max (gh (o + ↑x) (i x)) (gh (o + ↑x) (i x - 1))) + t x * up (a k) (z k ↑x) (gx (o + ↑x) (i x + 1)) (max (gh (o + ↑x) (i x + 1)) (gh (o + ↑x) (i x + 1 - 1))))
  · refine mul_le_mul_of_nonneg_left (prod_le_prod (fun _ _ => (g1_pos ..).le) fun d _ => ?_) s.le
    --> d : Fin 3;  x✝ : d ∈ univ
    --> ⊢ g1 (a k) (z k ↑d) (x.ofLp d) ≤ (1 - t d) * up (a k) (z k ↑d) (gx (o + ↑d) (i d)) (max (gh (o + ↑d) (i d)) (gh (o + ↑d) (i d - 1))) + t d * up (a k) (z k ↑d) (gx (o + ↑d) (i d + 1)) (max (gh (o + ↑d) (i d + 1)) (gh (o + ↑d) (i d + 1 - 1)))
    rw [ex]; /-> ⊢ g1 (a k) (z k ↑d) (gx (o + ↑d) (i d) + t d * (gx (o + ↑d) (i d + 1) - gx (o + ↑d) (i d))) ≤ … -/ exact g1_up _ (ha k hk) (t0 d) (t1 d) ((h d).1.le.trans (h d).2) (le_max_left _ _) (le_max_right _ _)
  --> s : ¬0 < c k
  --> ⊢ c k * g3 (a k) (z k) x ≤ c k * ∏ x, ((1 - t x) * min (lo (a k) (z k ↑x) (gx (o + ↑x) (i x)) (gx (o + ↑x) (i x + 1))) (lo (a k) (z k ↑x) (gx (o + ↑x) (i x)) (gx (o + ↑x) (i x - 1))) + t x * min (lo (a k) (z k ↑x) (gx (o + ↑x) (i x + 1)) (gx (o + ↑x) (i x + 1 + 1))) (lo (a k) (z k ↑x) (gx (o + ↑x) (i x + 1)) (gx (o + ↑x) (i x + 1 - 1))))
  · refine mul_le_mul_of_nonpos_left (prod_le_prod (fun d _ => add_nonneg (mul_nonneg (t1 d) (le_min (lo_nn ..) (lo_nn ..))) (mul_nonneg (t0 d) (le_min (lo_nn ..) (lo_nn ..)))) fun d _ => ?_) (not_lt.1 s)
    --> d : Fin 3;  x✝ : d ∈ univ
    --> ⊢ (1 - t d) * min (lo (a k) (z k ↑d) (gx (o + ↑d) (i d)) (gx (o + ↑d) (i d + 1))) (lo (a k) (z k ↑d) (gx (o + ↑d) (i d)) (gx (o + ↑d) (i d - 1))) + t d * min (lo (a k) (z k ↑d) (gx (o + ↑d) (i d + 1)) (gx (o + ↑d) (i d + 1 + 1))) (lo (a k) (z k ↑d) (gx (o + ↑d) (i d + 1)) (gx (o + ↑d) (i d + 1 - 1))) ≤ g1 (a k) (z k ↑d) (x.ofLp d)
    rw [ex]; refine le_trans ?_ (g1_lo _ _ _ (ha k hk) (t0 d) (t1 d))
    --> ⊢ … ≤ (1 - t d) * lo (a k) (z k ↑d) (gx (o + ↑d) (i d)) (gx (o + ↑d) (i d + 1)) + t d * lo (a k) (z k ↑d) (gx (o + ↑d) (i d + 1)) (gx (o + ↑d) (i d))
    have := t0 d; have := t1 d; /-> this✝ : 0 ≤ t d;  this : 0 ≤ 1 - t d -/ gcongr <;> simp
lemma far_le {o} {d : Fin 3} {x : Space} {a} {z : ℕ → ℝ} (ha : 0 < a) (hz : gx o 0 ≤ z d ∧ z d ≤ gx o (gn o)) (h : ¬(gx o 0 < x d ∧ x d ≤ gx o (gn o))) (c) : |c * g3 a z x| ≤ far c a (z d) o := by
  rw [abs_mul, abs_of_nonneg (g3_nn ..)]; refine mul_le_mul_of_nonneg_left (le_trans ?_ (g1_out ha hz h)) (abs_nonneg _)
  --> ⊢ g3 a z x ≤ g1 a (z ↑d) (x.ofLp d)
  rw [g3, ← mul_prod_erase _ _ (mem_univ d)]
  --> ⊢ g1 a (z ↑d) (x.ofLp d) * ∏ x_1 ∈ univ.erase d, g1 a (z ↑x_1) (x.ofLp x_1) ≤ g1 a (z ↑d) (x.ofLp d)
  exact mul_le_of_le_one_right (g1_pos ..).le (prod_le_one (fun _ _ => (g1_pos ..).le) fun _ _ => ((g1_good ha _).2 _).2)
lemma lin_at (n c) (v : ℕ → S) (x) : lin n c v x = ∑ k ∈ range n, c k * v k x := by simp [lin]
def V3 (j k l : ℕ) : ℝ := VV j 0 (qi k 0) (qi l 0) * VV j 1 (qi k 1) (qi l 1) * VV j 2 (qi k 2) (qi l 2)
section Delta
variable (F : Facts)
include F
lemma QA_pos (k) : 0 < QA k := by unfold QA; split_ifs; /-> h✝ : k < nW + nW  ⊢ 0 < VA k -/ exacts [(F.f_rep k (by unfold nV; omega)).1, GA_pos _]
lemma diff_eq (c x) : va c x - vx c x = ∑ k ∈ range nQ, Qc c k * g3 (QA k) (QZ k) x := by
  simp only [g3, ← gau_apply (QA_pos F _), va, vx, lin_at, nV, nQ, sum_range_add _ (nW + nW)]
  --> ⊢ ∑ k ∈ range nA, ac c k * (G (oA + k)) x - (∑ k ∈ range (nW + nW), vc c k * (VGa k) x + ∑ x_1 ∈ range (4 * nN), vc c (nW + nW + x_1) * (VGa (nW + nW + x_1)) x) = ∑ k ∈ range (nW + nW), Qc c k * (gau (QA k) (QZ k)) x + ∑ x_1 ∈ range nA, Qc c (nW + nW + x_1) * (gau (QA (nW + nW + x_1)) (QZ (nW + nW + x_1))) x
  rw [show ∀ a b c : ℝ, a - (b + c) = -b + (a - c) by intros; ring, ← sum_neg_distrib]
  --> ⊢ ∑ x_1 ∈ range (nW + nW), -(vc c x_1 * (VGa x_1) x) + (… - …) = …
  unfold QZ; refine congrArg₂ _ (scongr fun k h => by simp [Qc, QA, h, VGa]) ?_
  --> ⊢ … - … = ∑ x_1 ∈ range nA, Qc c (nW + nW + x_1) * (gau (QA (nW + nW + x_1)) fun d => if nW + nW + x_1 < nW + nW then VZ (nW + nW + x_1) d else GZ (oA + (nW + nW + x_1 - (nW + nW))) d) x
  simp only [Qc, QA, show ∀ k, ¬nW + nW + k < nW + nW by omega, if_false, Nat.add_sub_cancel_left, sub_mul, sum_sub_distrib, sum_mul]
  --> ⊢ … = ∑ x_1 ∈ range nA, ac c x_1 * (gau (GA (oA + x_1)) fun d => GZ (oA + x_1) d) x - ∑ x_1 ∈ range nA, ∑ i ∈ range (4 * nN), dl (na i) x_1 * cn i * (gau (GA (oA + x_1)) fun d => GZ (oA + x_1) d) x
  rw [sum_comm]; refine congrArg₂ _ rfl (scongr fun k h => ?_)
  --> k : ℕ;  h : k < 4 * nN
  --> ⊢ vc c (nW + nW + k) * (VGa (nW + nW + k)) x = ∑ x_1 ∈ range nA, dl (na k) x_1 * cn k * …
  obtain ⟨a, b, c⟩ := F.f_na k h
  --> a : na k < nA;  b : zn (oA + na k) = k % 4;  c : GA (oA + na k) = VA (nW + nW + k)
  --> ⊢ vc c✝ (nW + nW + k) * (VGa (nW + nW + k)) x = …
  simp only [mul_assoc, sum_dl a]; unfold VGa VZ
  --> ⊢ vc c✝ (nW + nW + k) * (gau (VA (nW + nW + k)) fun d => if nW + nW + k < nW then lz (ws (nW + nW + k)) d (wi (nW + nW + k) d) else if nW + nW + k < nW + nW then lz (ws (nW + nW + k - nW)) d (wi (nW + nW + k - nW) d) else RN ((nW + nW + k - (nW + nW)) % 4) d) x = cn k * (gau (GA (oA + na k)) fun d => GZ (oA + na k) d) x
  simp [vc, show ¬nW + nW + k < nW by omega, GZ, b, c, Nat.mod_lt]
lemma diff_le (x) : va 0 x - vx 0 x ≤ dn 0 := by
  obtain ⟨a, b, c, e⟩ := F.f_qq
  --> a : ∀ k < nQ, grp k < nY ∧ gpos k < gcnt (grp k) ∧ gmem (grp k) (gpos k) = k
  --> b : ∀ t < nY, ∀ u < gcnt t, gmem t u < nQ ∧ grp (gmem t u) = t ∧ gpos (gmem t u) = u ∧ (u = 0 ∨ QA (gmem t u) = QA (gmem t 0) ∧ QZ (gmem t u) 0 = QZ (gmem t 0) 0 ∧ if 0 < Qc 0 (gmem t 0) then 0 < Qc 0 (gmem t u) else ¬0 < Qc 0 (gmem t u))
  --> c : ∀ j < gn 7 + 1, ∀ l < gn 8 + 1, ∀ i < gn 6 + 1, ∑ t ∈ range nY, Qx i t * Qyz j l t ≤ dn 0
  --> e : ∀ d < 3, (∀ k < nQ, gx (6 + d) 0 ≤ QZ k d ∧ QZ k d ≤ gx (6 + d) (gn (6 + d))) ∧ ∑ k ∈ range nQ, far (Qc 0 k) (QA k) (QZ k d) (6 + d) ≤ dn 0
  rw [diff_eq F]
  --> ⊢ ∑ k ∈ range nQ, Qc 0 k * g3 (QA k) (QZ k) x ≤ dn 0
  by_cases g : ∀ d : Fin 3, gx (6 + d) 0 < x d ∧ x d ≤ gx (6 + d) (gn (6 + d)); swap
  --> g : ¬∀ (d : Fin 3), gx (6 + ↑d) 0 < x.ofLp d ∧ x.ofLp d ≤ gx (6 + ↑d) (gn (6 + ↑d))
  · obtain ⟨d, g⟩ := not_forall.1 g
    --> d : Fin 3;  g : ¬(gx (6 + ↑d) 0 < x.ofLp d ∧ x.ofLp d ≤ gx (6 + ↑d) (gn (6 + ↑d)))
    exact (sle fun k h => (le_abs_self _).trans (far_le (QA_pos F k) ((e d d.2).1 k h) g _)).trans (e d d.2).2
  --> g : ∀ (d : Fin 3), gx (6 + ↑d) 0 < x.ofLp d ∧ x.ofLp d ≤ gx (6 + ↑d) (gn (6 + ↑d))
  choose i hi ci using fun d : Fin 3 => find_cell (gx (6 + d)) (g d).1 (g d).2
  --> i : Fin 3 → ℕ;  hi : ∀ (d : Fin 3), i d < gn (6 + ↑d)
  --> ci : ∀ (d : Fin 3), gx (6 + ↑d) (i d) < x.ofLp d ∧ x.ofLp d ≤ gx (6 + ↑d) (i d + 1)
  obtain ⟨τ, t0, t1, h⟩ := cell_env ci
  --> τ : (Fin 3 → ℕ) → ℝ;  t0 : ∀ (p : Fin 3 → ℕ), 0 ≤ τ p;  t1 : ∑ p ∈ corners, τ p = 1
  --> h : ∀ (n : ℕ) (c a : ℕ → ℝ) (z : ℕ → ℕ → ℝ), (∀ k < n, 0 < a k) → ∑ k ∈ range n, c k * g3 (a k) (z k) x ≤ ∑ p ∈ corners, τ p * ∑ k ∈ range n, c k * ∏ d, ev (c k) (a k) (z k ↑d) (6 + ↑d) (i d + p d)
  refine (h _ _ _ _ fun k _ => QA_pos F k).trans ?_
  --> ⊢ ∑ p ∈ corners, τ p * ∑ k ∈ range nQ, Qc 0 k * ∏ d, ev (Qc 0 k) (QA k) (QZ k ↑d) (6 + ↑d) (i d + p d) ≤ dn 0
  rw [← one_mul (dn 0), ← t1, sum_mul]; refine sum_le_sum fun p hp => mul_le_mul_of_nonneg_left ?_ (t0 p)
  --> p : Fin 3 → ℕ;  hp : p ∈ corners
  --> ⊢ ∑ k ∈ range nQ, Qc 0 k * ∏ d, ev (Qc 0 k) (QA k) (QZ k ↑d) (6 + ↑d) (i d + p d) ≤ dn 0
  have l (d) : i d + p d < gn (6 + d) + 1 := by have := hi d; have := corner_lt hp d; /-> this✝ : i d < gn (6 + ↑d);  this : p d < 2 -/ omega
  refine le_of_eq_of_le ?_ (c _ (l 1) _ (l 2) _ (l 0))
  --> ⊢ … = ∑ t ∈ range nY, Qx (i 0 + p 0) t * Qyz (i 1 + p 1) (i 2 + p 2) t
  simp only [Qyz, mul_sum]; rw [sum_sigma']; symm
  --> ⊢ ∑ x ∈ (range nY).sigma fun t => range (gcnt t), Qx (i 0 + p 0) x.fst * (Qc 0 (gmem x.fst x.snd) * Qe 1 (i 1 + p 1) (gmem x.fst x.snd) * Qe 2 (i 2 + p 2) (gmem x.fst x.snd)) = …
  refine sum_nbij' (fun s => gmem s.1 s.2) (fun k => ⟨grp k, gpos k⟩) ?_ ?_ ?_ ?_ ?_ <;> simp only [mem_sigma, mem_range] <;> intro s hs
  --> s : (_ : ℕ) × ℕ;  hs : s.fst < nY ∧ s.snd < gcnt s.fst  ⊢ gmem s.fst s.snd < nQ
  · exact (b _ hs.1 _ hs.2).1
  --> s : ℕ;  hs : s < nQ  ⊢ grp s < nY ∧ gpos s < gcnt (grp s)
  · exact ⟨(a s hs).1, (a s hs).2.1⟩
  --> s : (_ : ℕ) × ℕ;  hs : s.fst < nY ∧ s.snd < gcnt s.fst
  --> ⊢ ⟨grp (gmem s.fst s.snd), gpos (gmem s.fst s.snd)⟩ = s
  · rw [(b _ hs.1 _ hs.2).2.1, (b _ hs.1 _ hs.2).2.2.1]
  --> s : ℕ;  hs : s < nQ  ⊢ gmem (grp s) (gpos s) = s
  · exact (a s hs).2.2
  --> s : (_ : ℕ) × ℕ;  hs : s.fst < nY ∧ s.snd < gcnt s.fst
  --> ⊢ Qx (i 0 + p 0) s.fst * (Qc 0 (gmem s.fst s.snd) * Qe 1 (i 1 + p 1) (gmem s.fst s.snd) * Qe 2 (i 2 + p 2) (gmem s.fst s.snd)) = Qc 0 (gmem s.fst s.snd) * ∏ d, ev (Qc 0 (gmem s.fst s.snd)) (QA (gmem s.fst s.snd)) (QZ (gmem s.fst s.snd) ↑d) (6 + ↑d) (i d + p d)
  · have q (j) : Qx j s.1 = Qe 0 j (gmem s.1 s.2) := by
      rcases (b _ hs.1 _ hs.2).2.2.2 with k | ⟨k, l, n⟩
      --> k : s.snd = 0
      · rw [k]; /-> ⊢ Qx j s.fst = Qe 0 j (gmem s.fst 0) -/ rfl
      --> k : QA (gmem s.fst s.snd) = QA (gmem s.fst 0);  l : QZ (gmem s.fst s.snd) 0 = QZ (gmem s.fst 0) 0
      --> n : if 0 < Qc 0 (gmem s.fst 0) then 0 < Qc 0 (gmem s.fst s.snd) else ¬0 < Qc 0 (gmem s.fst s.snd)
      · split_ifs at n with o <;> simp only [Qx, Qe, ev, k, l, n, o]
    simp [q, Qe, Fin.prod_univ_three]; ring
omit F in
lemma hi_ip (f g : S) : HI (fun x => f x * g x) (ip f g) := ⟨int2 f g, (ip_def ..).symm⟩
lemma delta0 (f) : ip (ml (va 0 - vx 0) f) f ≤ dn 0 * ip f f :=
  (hi_ip _ _).le ((hi_ip _ _).mul _) fun x => by rw [ml_apply, mul_assoc]; /-> ⊢ (va 0 - vx 0) x * (f x * f x) ≤ dn 0 * (f x * f x) -/ exact mul_le_mul_of_nonneg_right (diff_le F x) (mul_self_nonneg _)
lemma dens_le {c} (hc : c < nC + 1) (x) : ∑ p ∈ range m, (if cl p = c then φ p x ^ 2 else 0) ≤ ∑ t ∈ range nJ, wc c t * g3 (wa t) (wz t) x := by
  obtain ⟨a, b, n, k, e⟩ := F.f_den c hc
  --> a : 0 < nJ;  b : wa 0 = 0;  n : ∀ t < nJ, 0 ≤ wa t ∧ 0 ≤ wc c t
  --> k : ∀ i < gn 3, ∀ j < gn 4, ∀ l < gn 5, ∀ a < 2, ∀ b < 2, ∀ e < 2, Od c (i + a) (j + b) (l + e) ≤ wlow c i j l
  --> e : ∀ d < 3, (∀ a < nS, gx (3 + d) 0 ≤ GZ a d ∧ GZ a d ≤ gx (3 + d) (gn (3 + d))) ∧ (∑ p ∈ range m, if cl p = c then (∑ a ∈ range nS, far (Cf p a) (GA a) (GZ a d) (3 + d)) ^ 2 else 0) ≤ wc c 0
  have φe {p} (h : p < m) : φ p x = ∑ a ∈ range nS, Cf p a * g3 (GA a) (GZ a) x := by simp only [F.small h, lin_at, G_apply, g3]
  by_cases g : ∀ d : Fin 3, gx (3 + d) 0 < x d ∧ x d ≤ gx (3 + d) (gn (3 + d)); swap
  --> g : ¬∀ (d : Fin 3), gx (3 + ↑d) 0 < x.ofLp d ∧ x.ofLp d ≤ gx (3 + ↑d) (gn (3 + ↑d))
  · obtain ⟨d, g⟩ := not_forall.1 g
    --> d : Fin 3;  g : ¬(gx (3 + ↑d) 0 < x.ofLp d ∧ x.ofLp d ≤ gx (3 + ↑d) (gn (3 + ↑d)))
    refine (sle fun p h => ?_).trans ((e d d.2).2.trans (le_of_eq_of_le (by simp [g3, b]) (single_le_sum (f := fun t => wc c t * g3 (wa t) (wz t) x) (fun t h => mul_nonneg (n t (mem_range.1 h)).2 (g3_nn ..)) (mem_range.2 a))))
    --> p : ℕ;  h : p < m
    --> ⊢ (if cl p = c then (φ p) x ^ 2 else 0) ≤ if cl p = c then (∑ a ∈ range nS, far (Cf p a) (GA a) (GZ a ↑d) (3 + ↑d)) ^ 2 else 0
    split_ifs; swap; /-> h✝ : ¬cl p = c  ⊢ 0 ≤ 0 -/ rfl
    --> h✝ : cl p = c  ⊢ (φ p) x ^ 2 ≤ (∑ a ∈ range nS, far (Cf p a) (GA a) (GZ a ↑d) (3 + ↑d)) ^ 2
    rw [← sq_abs, φe h]; /-> ⊢ |∑ a ∈ range nS, Cf p a * g3 (GA a) (GZ a) x| ^ 2 ≤ … -/ exact pow_le_pow_left₀ (abs_nonneg _) ((abs_sum_le_sum_abs _ _).trans (sle fun a h => far_le (GA_pos a) ((e d d.2).1 a h) g _)) 2
  --> g : ∀ (d : Fin 3), gx (3 + ↑d) 0 < x.ofLp d ∧ x.ofLp d ≤ gx (3 + ↑d) (gn (3 + ↑d))
  choose i hi ci using fun d : Fin 3 => find_cell (gx (3 + d)) (g d).1 (g d).2
  --> i : Fin 3 → ℕ;  hi : ∀ (d : Fin 3), i d < gn (3 + ↑d)
  --> ci : ∀ (d : Fin 3), gx (3 + ↑d) (i d) < x.ofLp d ∧ x.ofLp d ≤ gx (3 + ↑d) (i d + 1)
  obtain ⟨τ, t0, t1, h⟩ := cell_env ci
  --> τ : (Fin 3 → ℕ) → ℝ;  t0 : ∀ (p : Fin 3 → ℕ), 0 ≤ τ p;  t1 : ∑ p ∈ corners, τ p = 1
  --> h : ∀ (n : ℕ) (c a : ℕ → ℝ) (z : ℕ → ℕ → ℝ), (∀ k < n, 0 < a k) → ∑ k ∈ range n, c k * g3 (a k) (z k) x ≤ ∑ p ∈ corners, τ p * ∑ k ∈ range n, c k * ∏ d, ev (c k) (a k) (z k ↑d) (3 + ↑d) (i d + p d)
  calc _ ≤ ∑ q ∈ corners, τ q * Od c (i 0 + q 0) (i 1 + q 1) (i 2 + q 2) := by
        simp only [Od, mul_sum]; rw [sum_comm]; refine sle fun p hp => ?_
        --> p : ℕ;  hp : p < m
        --> ⊢ (if cl p = c then (φ p) x ^ 2 else 0) ≤ ∑ x ∈ corners, τ x * if cl p = c then max (Ob (i 0 + x 0) (i 1 + x 1) (i 2 + x 2) p 0) (Ob (i 0 + x 0) (i 1 + x 1) (i 2 + x 2) p 1) ^ 2 else 0
        split_ifs; swap; /-> h✝ : ¬cl p = c  ⊢ 0 ≤ ∑ x ∈ corners, τ x * 0 -/ simp
        --> h✝ : cl p = c  ⊢ (φ p) x ^ 2 ≤ ∑ x ∈ corners, τ x * …
        refine le_trans ?_ ((Even.convexOn_pow (𝕜 := ℝ) even_two).map_sum_le (fun q _ => t0 q) t1 fun _ _ => trivial)
        --> ⊢ (φ p) x ^ 2 ≤ (∑ i_1 ∈ corners, τ i_1 • max (Ob (i 0 + i_1 0) (i 1 + i_1 1) (i 2 + i_1 2) p 0) (Ob (i 0 + i_1 0) (i 1 + i_1 1) (i 2 + i_1 2) p 1)) ^ 2
        have u (s : ℕ) : (-1) ^ s * φ p x ≤ ∑ q ∈ corners, τ q * Ob (i 0 + q 0) (i 1 + q 1) (i 2 + q 2) p s := by
          rw [φe hp, mul_sum]; /-> ⊢ ∑ i ∈ range nS, (-1) ^ s * (Cf p i * g3 (GA i) (GZ i) x) ≤ … -/ simpa [Ob, Oxy, Oe, Fin.prod_univ_three, mul_assoc] using h nS (fun a => (-1) ^ s * Cf p a) GA GZ fun a _ => GA_pos a
        rw [← sq_abs]; refine pow_le_pow_left₀ (abs_nonneg _) (abs_le'.2 ⟨?_, ?_⟩) 2
        --> ⊢ (φ p) x ≤ ∑ i_1 ∈ corners, …
        · exact le_of_eq_of_le (by simp) ((u 0).trans (sum_le_sum fun q _ => mul_le_mul_of_nonneg_left (le_max_left _ _) (t0 q)))
        --> ⊢ -(φ p) x ≤ ∑ i_1 ∈ corners, …
        · exact le_of_eq_of_le (by simp) ((u 1).trans (sum_le_sum fun q _ => mul_le_mul_of_nonneg_left (le_max_right _ _) (t0 q)))
    _ ≤ ∑ q ∈ corners, τ q * wlow c (i 0) (i 1) (i 2) :=
        sum_le_sum fun q hq => mul_le_mul_of_nonneg_left (k _ (hi 0) _ (hi 1) _ (hi 2) _ (corner_lt hq _) _ (corner_lt hq _) _ (corner_lt hq _)) (t0 q)
    _ = ∑ t ∈ range nJ, wc c t * ∏ d : Fin 3, wl d (i d) t := by rw [← sum_mul, t1]; /-> ⊢ 1 * wlow c (i 0) (i 1) (i 2) = ∑ t ∈ range nJ, wc c t * ∏ d, wl (↑d) (i d) t -/ simp [wlow, Fin.prod_univ_three]
    _ ≤ _ := sle fun t ht => mul_le_mul_of_nonneg_left (prod_le_prod (fun _ _ => le_min (g1_pos ..).le (g1_pos ..).le) fun d _ => by
        --> t : ℕ;  ht : t < nJ;  d : Fin 3;  x✝ : d ∈ univ  ⊢ wl (↑d) (i d) t ≤ g1 (wa t) (wz t ↑d) (x.ofLp d)
        have u (y) (h : (x d - wz t d) ^ 2 ≤ (y - wz t d) ^ 2) : g1 (wa t) (wz t d) y ≤ g1 (wa t) (wz t d) (x d) := exp_le_exp.2 (mul_le_mul_of_nonpos_left h (neg_nonpos.2 (n t ht).1))
        obtain ⟨l, r⟩ := ci d
        --> l : gx (3 + ↑d) (i d) < x.ofLp d;  r : x.ofLp d ≤ gx (3 + ↑d) (i d + 1)
        rcases le_total (x d) (wz t d) with s | s
        --> s : x.ofLp d ≤ wz t ↑d
        exacts [min_le_of_left_le (u _ (by nlinarith only [l, s])), min_le_of_right_le (u _ (by nlinarith only [r, s]))]) (n t ht).2
lemma columns (c j k) : ∑ t ∈ range nU, VV j 0 (qi k 0) (cix t 0) * VV j 1 (qi k 1) (cix t 1) * ∑ u ∈ range (ccnt t), Qc c (cmem t u) * VV j 2 (qi k 2) (qi (cmem t u) 2) = ∑ l ∈ range nQ, Qc c l * V3 j k l := by
  obtain ⟨a, b⟩ := F.f_col
  --> a : ∀ k < nQ, cgrp k < nU ∧ cpos k < ccnt (cgrp k) ∧ cmem (cgrp k) (cpos k) = k
  --> b : ∀ t < nU, ∀ u < ccnt t, cmem t u < nQ ∧ cgrp (cmem t u) = t ∧ cpos (cmem t u) = u ∧ qi (cmem t u) 0 = cix t 0 ∧ qi (cmem t u) 1 = cix t 1
  simp only [mul_sum]; rw [sum_sigma']
  --> ⊢ ∑ x ∈ (range nU).sigma fun x => range (ccnt x), VV j 0 (qi k 0) (cix x.fst 0) * VV j 1 (qi k 1) (cix x.fst 1) * (Qc c (cmem x.fst x.snd) * VV j 2 (qi k 2) (qi (cmem x.fst x.snd) 2)) = ∑ l ∈ range nQ, Qc c l * V3 j k l
  refine sum_nbij' (fun s => cmem s.1 s.2) (fun k => ⟨cgrp k, cpos k⟩) ?_ ?_ ?_ ?_ ?_ <;> simp only [mem_sigma, mem_range] <;> intro s hs
  --> s : (_ : ℕ) × ℕ;  hs : s.fst < nU ∧ s.snd < ccnt s.fst  ⊢ cmem s.fst s.snd < nQ
  · exact (b _ hs.1 _ hs.2).1
  --> s : ℕ;  hs : s < nQ  ⊢ cgrp s < nU ∧ cpos s < ccnt (cgrp s)
  · exact ⟨(a s hs).1, (a s hs).2.1⟩
  --> s : (_ : ℕ) × ℕ;  hs : s.fst < nU ∧ s.snd < ccnt s.fst
  --> ⊢ ⟨cgrp (cmem s.fst s.snd), cpos (cmem s.fst s.snd)⟩ = s
  · rw [(b _ hs.1 _ hs.2).2.1, (b _ hs.1 _ hs.2).2.2.1]
  --> s : ℕ;  hs : s < nQ  ⊢ cmem (cgrp s) (cpos s) = s
  · exact (a s hs).2.2
  --> s : (_ : ℕ) × ℕ;  hs : s.fst < nU ∧ s.snd < ccnt s.fst
  --> ⊢ VV j 0 (qi k 0) (cix s.fst 0) * VV j 1 (qi k 1) (cix s.fst 1) * (Qc c (cmem s.fst s.snd) * VV j 2 (qi k 2) (qi (cmem s.fst s.snd) 2)) = Qc c (cmem s.fst s.snd) * V3 j k (cmem s.fst s.snd)
  · rw [V3, (b _ hs.1 _ hs.2).2.2.2.1, (b _ hs.1 _ hs.2).2.2.2.2]; /-> ⊢ … = Qc c (cmem s.fst s.snd) * (VV j 0 (qi k 0) (cix s.fst 0) * VV j 1 (qi k 1) (cix s.fst 1) * VV j 2 (qi k 2) (qi (cmem s.fst s.snd) 2)) -/ ring
lemma delta {c} (hc : c < nC + 1) (h0 : c ≠ 0) (α : ℕ → ℝ) : let u := lin m (fun i => dl (cl i) c * α i) φ
    ip (ml (vx c - va c) u) (ml (vx c - va c) u) ≤ dn c * ip u u := by
  obtain ⟨-, -, a, b⟩ := F.f_del c hc
  --> a : c = 0 ∨ (∑ u ∈ range 3, ∑ j ∈ range 4, if wc c (4 * u + j) = 0 then 0 else wc c (4 * u + j) * VN c (4 * u + j)) ≤ dn c
  --> b : nJ = 4 * 3
  have v (j) (hj : j < nJ) : HI (fun x => (va c x - vx c x) ^ 2 * g3 (wa j) (wz j) x) (VN c j) := by
    have w := ((F.f_den c hc).2.2.1 j hj).1
    --> w : 0 ≤ wa j
    refine (HI.sum (range nQ) fun k => (HI.sum (range nQ) fun l => (HI.sep fun d => mo0 (add_pos_of_pos_of_nonneg (add_pos (QA_pos F k) (QA_pos F l)) w) (QZ k d) (QZ l d) (wz j d)).mul (Qc c l)).mul (Qc c k)).eq (fun x => ?_) ?_
    --> x : Space
    --> ⊢ ∑ i ∈ range nQ, Qc c i * ∑ i_1 ∈ range nQ, Qc c i_1 * ∏ d, g1 (QA i) (QZ i ↑d) (x.ofLp d) * g1 (QA i_1) (QZ i_1 ↑d) (x.ofLp d) * g1 (wa j) (wz j ↑d) (x.ofLp d) = …
    · rw [diff_eq F, sq, sum_mul_sum]; simp only [sum_mul, mul_sum, prod_mul_distrib, g3]; /-> ⊢ ∑ x_1 ∈ range nQ, ∑ i ∈ range nQ, Qc c x_1 * (Qc c i * (((∏ x_2, g1 (QA x_1) (QZ x_1 ↑x_2) (x.ofLp x_2)) * ∏ x_2, g1 (QA i) (QZ i ↑x_2) (x.ofLp x_2)) * ∏ x_2, g1 (wa j) (wz j ↑x_2) (x.ofLp x_2))) = ∑ x_1 ∈ range nQ, ∑ i ∈ range nQ, (Qc c x_1 * ∏ x_2, g1 (QA x_1) (QZ x_1 ↑x_2) (x.ofLp x_2)) * (Qc c i * ∏ x_2, g1 (QA i) (QZ i ↑x_2) (x.ofLp x_2)) * ∏ x_2, g1 (wa j) (wz j ↑x_2) (x.ofLp x_2) -/ exact scongr fun _ _ => scongr fun _ _ => by ring
    --> ⊢ ∑ i ∈ range nQ, Qc c i * ∑ i_1 ∈ range nQ, Qc c i_1 * ∏ d, i3 (QA i) (QZ i ↑d) (QA i_1) (QZ i_1 ↑d) (wa j) (wz j ↑d) = VN c j
    have e {k l} (a : k < nQ) (b : l < nQ) : V3 j k l = ∏ d : Fin 3, i3 (QA k) (QZ k d) (QA l) (QZ l d) (wa j) (wz j d) := by
      have r {k} (h : k < nQ) {d} (hd : d < 3) : QA (qr d (qi k d)) = QA k ∧ QZ (qr d (qi k d)) d = QZ k d := by rcases F.f_qr k h d hd with e | e <;> simp [e]
      simp [V3, VV, r a, r b, Fin.prod_univ_three]
    refine scongr fun k a => congrArg _ ?_
    --> k : ℕ;  a : k < nQ
    --> ⊢ ∑ i ∈ range nQ, Qc c i * ∏ d, i3 (QA k) (QZ k ↑d) (QA i) (QZ i ↑d) (wa j) (wz j ↑d) = ∑ t ∈ range nU, VV j 0 (qi k 0) (cix t 0) * VV j 1 (qi k 1) (cix t 1) * (fun z t => ∑ u ∈ range (ccnt t), Qc c (cmem t u) * VV j 2 z (qi (cmem t u) 2)) (qi k 2) t
    rw [scongr fun l b => by rw [← e a b]]
    --> ⊢ ∑ i ∈ range nQ, Qc c i * V3 j k i = …
    exact (columns F c j k).symm
  intro u
  --> u : S  ⊢ (ip ((ml (vx c - va c)) u)) ((ml (vx c - va c)) u) ≤ dn c * (ip u) u
  have s : ∑ j ∈ range nJ, wc c j * VN c j ≤ dn c := by
    rw [b, sum_pair]; /-> ⊢ ∑ p ∈ range 3, ∑ q ∈ range 4, wc c (4 * p + q) * VN c (4 * p + q) ≤ dn c -/ exact le_of_eq_of_le (scongr fun _ _ => scongr fun _ _ => by split_ifs with h <;> simp [h]) (a.resolve_left h0)
  refine ((hi_ip _ _).le ((HI.sumr fun j h => (v j h).mul (wc c j)).mul (ip u u)) fun x => ?_).trans (by rw [mul_comm]; /-> ⊢ (∑ i ∈ range nJ, wc c i * VN c i) * (ip u) u ≤ dn c * (ip u) u -/ exact mul_le_mul_of_nonneg_right s (ipP.p u))
  --> x : Space
  --> ⊢ ((ml (vx c - va c)) u) x * ((ml (vx c - va c)) u) x ≤ (ip u) u * ∑ i ∈ range nJ, wc c i * (((va c) x - (vx c) x) ^ 2 * g3 (wa i) (wz i) x)
  have q : u x ^ 2 ≤ ip u u * ∑ p ∈ range m, if cl p = c then φ p x ^ 2 else 0 := by
    rw [F.norm F.mP, lin_at]
    --> ⊢ (∑ k ∈ range m, dl (cl k) c * α k * (φ k) x) ^ 2 ≤ (∑ p ∈ range m, dl (cl p) c * α p * (dl (cl p) c * α p)) * …
    exact sum_sq_le_sum_mul_sum_of_sq_le_mul _ (fun _ _ => mul_self_nonneg _) (fun _ _ => by positivity) fun p _ => by rw [dl_eq]; /-> p : ℕ;  x✝ : p ∈ range m  ⊢ ((if cl p = c then 1 else 0) * α p * (φ p) x) ^ 2 ≤ (if cl p = c then 1 else 0) * α p * ((if cl p = c then 1 else 0) * α p) * if cl p = c then (φ p) x ^ 2 else 0 -/ split_ifs <;> linarith
  simp only [mul_left_comm (wc _ _), ← mul_sum, ml_apply, SchwartzMap.sub_apply]
  --> ⊢ ((vx c) x - (va c) x) * u x * (((vx c) x - (va c) x) * u x) ≤ (ip u) u * (((va c) x - (vx c) x) ^ 2 * ∑ i ∈ range nJ, wc c i * g3 (wa i) (wz i) x)
  linarith [mul_le_mul_of_nonneg_left (q.trans (mul_le_mul_of_nonneg_left (dens_le F hc x) (ipP.p u))) (sq_nonneg (va c x - vx c x))]
end Delta

/-! ## The one-electron inequality -/
def fam (a : ℕ) (d : Fin 3) : ℝ → ℝ := if a ∈ range nX then χ a d else g1 (GA (a - nX)) (GZ (a - nX) d)
lemma fam_good (a d) : Good (fam a d) := by unfold fam; split_ifs; /-> h✝ : a ∈ range nX  ⊢ Good (χ a ↑d) -/ exacts [ind_good .., g1_good (GA_pos _) _]
lemma fam1 {a} (h : a < nX) (d) : fam a d = χ a d := by simp [fam, h]
lemma fam2 (k d) : fam (nX + k) d = g1 (GA k) (GZ k d) := by simp [fam]
def fit (i : ℕ) : S := lin nF (Ft i) G
def fit2 (i : ℕ) : S := lin nF (F2 i) G
def GB : (ℕ → ℝ) →ₗ[ℝ] (ℕ → ℝ) →ₗ[ℝ] ℝ := LinearMap.mk₂ ℝ (fun y z => ∑ a ∈ range (nX + nF), y a * ∑ b ∈ range (nX + nF), z b * Gm (nX + nF) fam a b)
  (by simp [add_mul, sum_add_distrib]) (by simp [mul_assoc, mul_sum]) (by simp [add_mul, mul_add, sum_add_distrib]) (fun t => by simp [mul_assoc, mul_sum, mul_left_comm _ t])
def GLf (e : S) : (ℕ → ℝ) →ₗ[ℝ] ℝ := ∑ a ∈ range (nX + nF), (∫ x : Space, (∏ d, fam a d (x d)) * e x) • LinearMap.proj a
lemma GB_dl {a b} (h : a < nX + nF) (k : b < nX + nF) : GB (dl a) (dl b) = Gm (nX + nF) fam a b := by
  simp only [GB, LinearMap.mk₂_apply, sum_dl h, sum_dl k]
def vg (k : ℕ) : ℕ → ℝ := dl (nX + k)
def vb (x : ℕ) : ℕ → ℝ := if x < nX then dl x else lin nF (F2 (x - nX)) vg
def vz (j : ℕ) : ℕ → ℝ := lin nD (Zf j) vg
def ζ (i : ℕ) : S := lin nD (Du i) G
def Ro (c : ℕ) : OS := th • lap + ml (va c)
lemma VG_eq {c a} (h : a < lm c) (b) : VG c a b = ip (ml (va c) (G a)) (G b) := by
  rw [VG, if_pos h, va, ml_lin, lin_l, mul_sum]; /-> ⊢ ∑ i ∈ range nA, p32 * (ac c i * K3 a b i) = ∑ i ∈ range nA, ac c i * (ip ((ml (G (oA + i))) (G a))) (G b) -/ exact scongr fun k _ => by rw [← ov3_eq, mul_left_comm]; /-> k : ℕ;  x✝ : k < nA  ⊢ ac c k * (p32 * K3 a b k) = ac c k * ov3 a b (oA + k) -/ rfl
lemma V2_eq (c a b) : V2 c a b = ip (ml (va c) (G a)) (ml (va c) (G b)) := by
  rw [va, ml_lin, ml_lin, lin_l]; simp only [lin_r]
  --> ⊢ V2 c a b = ∑ x ∈ range nA, ac c x * ∑ i ∈ range nA, ac c i * (ip ((ml (G (oA + x))) (G a))) ((ml (G (oA + i))) (G b))
  rw [sum_sym _ _ _ fun i j => by simp only [ip_def, ml_apply]; congr 1; ext; /-> i j : ℕ;  x✝ : Space  ⊢ (G (oA + i)) x✝ * (G a) x✝ * ((G (oA + j)) x✝ * (G b) x✝) = (G (oA + j)) x✝ * (G a) x✝ * ((G (oA + i)) x✝ * (G b) x✝) -/ ring]
  --> ⊢ V2 c a b = ∑ i ∈ range nA, ac c i * (2 * ∑ j ∈ range i, ac c j * (ip ((ml (G (oA + i))) (G a))) ((ml (G (oA + j))) (G b)) + ac c i * (ip ((ml (G (oA + i))) (G a))) ((ml (G (oA + i))) (G b)))
  have e (k l) : ip (ml (G (oA + k)) (G a)) (ml (G (oA + l)) (G b)) = p32 * ker ((GA a + GA b) / 2 + AA k + ((GA a + GA b) / 2 + AA l))
      (nBF a b / 2 + nFA a k + nFA b k + (nBF a b / 2 + nFA a l + nFA b l) + nAA k l) := by
    rw [ov4_eq]; unfold AA nBF nFA nAA; /-> ⊢ p32 * ker (GA a + GA b + GA (oA + k) + GA (oA + l)) (nn a b + nn a (oA + k) + nn b (oA + k) + nn a (oA + l) + nn b (oA + l) + nn (oA + k) (oA + l)) = p32 * ker ((GA a + GA b) / 2 + GA (oA + k) + ((GA a + GA b) / 2 + GA (oA + l))) (nn a b / 2 + nn a (oA + k) + nn b (oA + k) + (nn a b / 2 + nn a (oA + l) + nn b (oA + l)) + nn (oA + k) (oA + l)) -/ congr 2 <;> ring
  simp only [V2, e, mul_left_comm _ p32, ← mul_sum _ _ p32, ← mul_add]
lemma RRl_eq {c a b} (h : a < lm c) (k : b ≤ a) : RRl c a b = ip (Ro c (G a)) (Ro c (G b)) := by
  have e (a b) : ∑ k ∈ range nA, ac c k * L3 a b k = ip (lap (G a)) (ml (va c) (G b)) := by simp only [va, ml_lin, lin_r, L3, lap3_eq]
  simp [RRl, h, k, mul_add, sum_add_distrib, e, laplap_eq, V2_eq, Ro, ipP.s (lap (G b)) (ml _ _)]; /-> ⊢ th ^ 2 * (ip (lap (G a))) (lap (G b)) + (th * (ip (lap (G a))) ((ml (va c)) (G b)) + th * (ip ((ml (va c)) (G a))) (lap (G b))) + (ip ((ml (va c)) (G a))) ((ml (va c)) (G b)) = th * (th * (ip (lap (G a))) (lap (G b))) + th * (ip (lap (G a))) ((ml (va c)) (G b)) + (th * (ip ((ml (va c)) (G a))) (lap (G b)) + (ip ((ml (va c)) (G a))) ((ml (va c)) (G b))) -/ ring
lemma KM_eq (i j) : KM i j = kin (φ i) (φ j) := by rw [φ, φ, lin_r]; /-> ⊢ KM i j = ∑ i_1 ∈ range nB, Cf j i_1 * (kin (lin nB (Cf i) G)) (G i_1) -/ simp only [lin_l, KM, KH, lap2_eq, ← kin_lap]
def uc (α : ℕ → ℝ) (c : ℕ) (v : ℕ → S) : S := lin nP (fun i => dl (cl i) c * α i) v
lemma uc_map (α c v) (A : ℕ → OS) : A c (uc α c v) = uc α c fun i => A (cl i) (v i) := by
  rw [uc, lin_map]; /-> ⊢ (lin nP (fun i => dl (cl i) c * α i) fun i => (A c) (v i)) = uc α c fun i => (A (cl i)) (v i) -/ exact scongr fun i _ => by by_cases h : cl i = c <;> simp [dl, h]
section One
variable (F : Facts)
include F
lemma green2 (y e) : 2 * GLf e y ≤ th1 * kin e e + k1 * ip e e + GB y y := by
  simpa [GLf, GB, mul_sum _ _ (y _), mul_assoc, mul_comm (∫ _, _)] using green F (n := nX + nF) fam_good y e
lemma GBP : PS GB := by
  refine ⟨fun y z => ?_, fun y => by simpa [GLf] using green2 F y 0⟩
  --> y z : ℕ → ℝ  ⊢ (GB y) z = (GB z) y
  simp only [GB, LinearMap.mk₂_apply, mul_sum]; rw [sum_comm]; refine scongr fun a _ => scongr fun b _ => ?_
  --> a : ℕ;  x✝¹ : a < nX + nF;  b : ℕ;  x✝ : b < nX + nF
  --> ⊢ y b * (z a * Gm (nX + nF) fam b a) = z a * (y b * Gm (nX + nF) fam a b)
  rw [mul_left_comm, Gm, Gm, Gk_symm F (fam_good _) (fam_good _)]; congr 3; /-> ⊢ (if b = a then epsG * ↑(nX + nF) * ∏ d, ∫ (x : ℝ), fam b d x else 0) = if a = b then epsG * ↑(nX + nF) * ∏ d, ∫ (x : ℝ), fam a d x else 0 -/ grind
lemma XX_eq {x y} (a : x < nX) (b : y < nX) : XX x y = GB (dl x) (dl y) := by
  rw [GB_dl (by omega) (by omega)]; refine congrArg₂ _ (scongr fun t ht => ?_) ?_
  --> t : ℕ;  ht : t < nG
  --> ⊢ XX1 x y 0 t * XX1 x y 1 t * XX1 x y 2 t = ∏ d, gw t * Φ1 (gs t) (fam x d) (fam y d)
  · simp only [fam1 a, fam1 b, χ, Φ_ii (F.f_green.2.1 t ht).1 (box_lt F a (Fin.is_lt _)).le (box_lt F b (Fin.is_lt _)).le]
    --> ⊢ … = ∏ x_1, gw t * (E2 (gs t) (gx (↑x_1) (b1 x ↑x_1) - gx (↑x_1) (b0 y ↑x_1)) - E2 (gs t) (gx (↑x_1) (b1 x ↑x_1) - gx (↑x_1) (b1 y ↑x_1)) - (E2 (gs t) (gx (↑x_1) (b0 x ↑x_1) - gx (↑x_1) (b0 y ↑x_1)) - E2 (gs t) (gx (↑x_1) (b0 x ↑x_1) - gx (↑x_1) (b1 y ↑x_1))))
    simp [Fin.prod_univ_three, XX1, NN, mul_sub (gw t), ← sub_add, mul_add (gw t)]
  --> ⊢ (if x = y then epsG * ↑(nX + nF) * bvol x else 0) = if x = y then epsG * ↑(nX + nF) * ∏ d, ∫ (x_1 : ℝ), fam x d x_1 else 0
  · have e (d : Fin 3) : ∫ t, χ x d t = blen x d := by simpa [χ, blen] using (ind_hi (box_lt F a d.2).le (f := fun _ => 1) (by fun_prop)).2
    simp only [fam1 a, e]; /-> ⊢ … = if x = y then epsG * ↑(nX + nF) * ∏ x_1, blen x ↑x_1 else 0 -/ simp [bvol, Fin.prod_univ_three]
lemma XG_eq {x k} (a : x < nX) (b : k < nF) : XG k x = GB (dl x) (vg k) := by
  rw [vg, GB_dl (by omega) (by omega), Gm, if_neg (by omega), add_zero]; refine scongr fun t ht => ?_
  --> t : ℕ;  ht : t < nG
  --> ⊢ XG1 x k 0 t * XG1 x k 1 t * XG1 x k 2 t = ∏ d, gw t * Φ1 (gs t) (fam x d) (fam (nX + k) d)
  simp only [fam1 a, fam2, χ, Φ_ig (F.f_green.2.1 t ht).1 (GA_pos k) (box_lt F a (Fin.is_lt _)).le]
  --> ⊢ … = ∏ x_1, gw t * (√(π / (GA k + gs t ^ 2)) * E1 (√(GA k * gs t ^ 2 / (GA k + gs t ^ 2))) (gx (↑x_1) (b1 x ↑x_1) - GZ k ↑x_1) - √(π / (GA k + gs t ^ 2)) * E1 (√(GA k * gs t ^ 2 / (GA k + gs t ^ 2))) (gx (↑x_1) (b0 x ↑x_1) - GZ k ↑x_1))
  simp [Fin.prod_univ_three, XG1, NG, NG0, F.f_used x a, mul_sub (gw t), mul_assoc]
lemma GG_eq {k l} (a : k < nF) (b : l < nF) : GG k l = GB (vg k) (vg l) := by
  rw [vg, vg, GB_dl (by omega) (by omega)]; refine congrArg₂ _ (scongr fun t ht => ?_) (by simp [fam2, g1_val])
  --> t : ℕ;  ht : t < nG
  --> ⊢ (gw t * π / gs t) ^ 3 * ker (GA k + GA l + GA k * GA l / gs t ^ 2) (nn k l) = ∏ d, gw t * Φ1 (gs t) (fam (nX + k) d) (fam (nX + l) d)
  have s := (F.f_green.2.1 t ht).1; have p := GA_pos k; have q := GA_pos l
  --> s : 0 < gs t;  p : 0 < GA k;  q : 0 < GA l
  simp only [fam2, Φ_gg s p q]; rw [prod_mul_distrib, prod_mul_distrib, ker_eq (by positivity), Fin.prod_const, Fin.prod_const]
  --> ⊢ … = gw t ^ 3 * ((√π / gs t) ^ 3 * (p32 * ker (GA k + GA l + GA k * GA l / gs t ^ 2) (-(GA k * GA l * (GZ k ↑0 - GZ l ↑0) ^ 2) + -(GA k * GA l * (GZ k ↑1 - GZ l ↑1) ^ 2) + -(GA k * GA l * (GZ k ↑2 - GZ l ↑2) ^ 2))))
  simp only [← mul_assoc]; congr 1
  --> ⊢ (gw t * π / gs t) ^ 3 = gw t ^ 3 * (√π / gs t) ^ 3 * p32
  · rw [p32]; field_simp; /-> ⊢ gw t ^ 3 * π ^ 2 = gw t ^ 3 * √π ^ 4 -/ rw [show √π ^ 4 = (√π ^ 2) ^ 2 by ring, sq_sqrt pi_pos.le]
  --> ⊢ ker (GA k + GA l + GA k * GA l / gs t ^ 2) (nn k l) = ker (GA k + GA l + GA k * GA l / gs t ^ 2) (-(GA k * GA l * (GZ k ↑0 - GZ l ↑0) ^ 2) + -(GA k * GA l * (GZ k ↑1 - GZ l ↑1) ^ 2) + -(GA k * GA l * (GZ k ↑2 - GZ l ↑2) ^ 2))
  · congr 1; simp [nn]; /-> ⊢ -(GA k * GA l * ((GZ k 0 - GZ l 0) ^ 2 + (GZ k 1 - GZ l 1) ^ 2 + (GZ k 2 - GZ l 2) ^ 2)) = -(GA k * GA l * (GZ k 0 - GZ l 0) ^ 2) + -(GA k * GA l * (GZ k 1 - GZ l 1) ^ 2) + -(GA k * GA l * (GZ k 2 - GZ l 2) ^ 2) -/ ring
lemma AG_eq (x) {k} (b : k < nF) : AG x k = GB (vb x) (vg k) := by
  unfold AG vb; split_ifs with h
  --> h : x < nX  ⊢ XG k x = (GB (dl x)) (vg k)
  · exact XG_eq F h b
  --> h : ¬x < nX  ⊢ ∑ l ∈ range nF, F2 (x - nX) l * GG k l = (GB (lin nF (F2 (x - nX)) vg)) (vg k)
  · rw [lin_l]; /-> ⊢ ∑ l ∈ range nF, F2 (x - nX) l * GG k l = ∑ i ∈ range nF, F2 (x - nX) i * (GB (vg i)) (vg k) -/ exact scongr fun l h => by rw [GG_eq F b h, (GBP F).s]
lemma AB_eq {x y} (h : y ≤ x) : AB x y = GB (vb x) (vb y) - ∑ j ∈ range nP, GB (vz j) (vb x) * GB (vz j) (vb y) := by
  have e (x j) : AZ x j = GB (vz j) (vb x) := by rw [(GBP F).s, vz, lin_r]; /-> ⊢ AZ x j = ∑ i ∈ range nD, Zf j i * (GB (vb x)) (vg i) -/ exact scongr fun a h => by rw [AG_eq F x (h.trans_le F.f_dual.2.1)]
  simp only [AB, e]; congr 1; split_ifs with a
  --> a : x < nX  ⊢ XX x y = (GB (vb x)) (vb y)
  · simp [vb, a, h.trans_lt a, XX_eq F a]
  --> a : ¬x < nX  ⊢ ∑ k ∈ range nF, F2 (x - nX) k * AG y k = (GB (vb x)) (vb y)
  · rw [vb, if_neg a, (GBP F).s, lin_r]; /-> ⊢ ∑ k ∈ range nF, F2 (x - nX) k * AG y k = ∑ i ∈ range nF, F2 (x - nX) i * (GB (vb y)) (vg i) -/ exact scongr fun a h => by rw [AG_eq F y h]
lemma birman (e : S) (he : ∀ i < nP, ip (ζ i) e = 0) (α : ℕ → ℝ) :
    ∑ K ∈ range nX, bd K * BI K e ^ 2 ≤ 2 * ip (lin nP α fit2) e + th1 * kin e e + k1 * ip e e + ∑ i ∈ range nP, ∑ j ∈ range nP, α i * HM i j * α j := by
  have BF := F.f_dual.2.1
  --> BF : nD ≤ nF
  obtain ⟨ξ, ξ1, ξ2⟩ : ∃ ξ : ℕ → ℝ, (∀ x < nX, ξ x = bd x * BI x e) ∧ ∀ i, ξ (nX + i) = -α i := ⟨fun x => if x < nX then bd x * BI x e else -α (x - nX), by simp +contextual, by simp⟩
  have Lg {n} (h : n ≤ nF) (c) : GLf e (lin n c vg) = ip (lin n c G) e := by
    rw [lin_map, lin_l]; /-> ⊢ (lin n c fun i => (GLf e) (vg i)) = ∑ i ∈ range n, c i * (ip (G i)) e -/ exact scongr fun k hk => by simp [GLf, vg, dl, hk.trans_le h, fam2, ip_def, G_apply]
  have Lz (j) : GLf e (vz j) = 0 := by
    rw [vz, Lg BF, show lin nD (Zf j) G = lin nP (Mi j) ζ from (lin_comp ..).symm, lin_l]; /-> ⊢ ∑ i ∈ range nP, Mi j i * (ip (ζ i)) e = 0 -/ exact sum_eq_zero (by simp +contextual [he])
  obtain ⟨y, hy⟩ : ∃ y, y = lin (nX + nP) ξ vb := ⟨_, rfl⟩
  have a : GLf e y = ∑ K ∈ range nX, bd K * BI K e ^ 2 + -ip (lin nP α fit2) e := by
    rw [hy, lin_map, lin, sum_range_add, lin_l]; refine congrArg₂ _ (scongr fun K h => ?_) (by simp [ξ2, vb, Lg, fit2])
    --> K : ℕ;  h : K < nX  ⊢ ξ K • (GLf e) (vb K) = bd K * BI K ⇑e ^ 2
    have := (box_hi F h e).2; unfold χ3 at this
    --> this : ∫ (x : Space), (fun x => (∏ d, χ K (↑d) (x.ofLp d)) * e x) x = BI K ⇑e
    simp [ξ1 K h, vb, h, GLf, dl, Nat.lt_add_right _ h, fam1, this, sq, mul_assoc]
  have b : GB y y - ∑ j ∈ range nP, GB (vz j) y * GB (vz j) y ≤ ∑ x ∈ range (nX + nP), ∑ z ∈ range (nX + nP), ξ x * DD x z * ξ z := by
    have p := F.f_big ξ
    simp only [mul_sub, sub_mul, sum_sub_distrib, sub_nonneg] at p
    --> p : ∑ x ∈ range (nX + nP), ∑ x_1 ∈ range (nX + nP), (ξ x * if x_1 < x then 2 * AB x x_1 else if x_1 = x then AB x x_1 else 0) * ξ x_1 ≤ ∑ x ∈ range (nX + nP), ∑ x_1 ∈ range (nX + nP), ξ x * DD x x_1 * ξ x_1
    refine le_trans (le_of_eq (Eq.trans (by simp [hy]) ((lin_lin (GB - ∑ j ∈ range nP, (GB (vz j)).smulRight (GB (vz j))) (nX + nP) (nX + nP) ξ ξ vb vb).trans ?_))) p
    --> ⊢ ∑ i ∈ range (nX + nP), ∑ j ∈ range (nX + nP), ξ i * ((GB - ∑ j ∈ range nP, (GB (vz j)).smulRight (GB (vz j))) (vb i)) (vb j) * ξ j = ∑ x ∈ range (nX + nP), ∑ x_1 ∈ range (nX + nP), (ξ x * if x_1 < x then 2 * AB x x_1 else if x_1 = x then AB x x_1 else 0) * ξ x_1
    rw [sum_tri, sum_tri]; refine scongr fun x _ => congrArg₂ _ (scongr fun z h => ?_) (by simp [AB_eq F le_rfl])
    --> x : ℕ;  x✝ : x < nX + nP;  z : ℕ;  h : z < x
    --> ⊢ ξ x * (… (vb x)) (vb z) * ξ z + ξ z * ((GB - ∑ j ∈ range nP, (GB (vz j)).smulRight (GB (vz j))) (vb z)) (vb x) * ξ x = (ξ x * if z < x then 2 * AB x z else if z = x then AB x z else 0) * ξ z + (ξ z * if x < z then 2 * AB z x else if x = z then AB z x else 0) * ξ x
    simp [h, h.not_gt, h.ne', AB_eq F h.le, (GBP F).s (vb z), mul_comm (GB _ (vb z)) (GB _ (vb x))]; /-> ⊢ ξ x * ((GB (vb x)) (vb z) - ∑ x_1 ∈ range nP, (GB (vz x_1)) (vb x) * (GB (vz x_1)) (vb z)) * ξ z + ξ z * ((GB (vb x)) (vb z) - ∑ x_1 ∈ range nP, (GB (vz x_1)) (vb x) * (GB (vz x_1)) (vb z)) * ξ x = ξ x * (2 * ((GB (vb x)) (vb z) - ∑ j ∈ range nP, (GB (vz j)) (vb x) * (GB (vz j)) (vb z))) * ξ z -/ ring
  have c : ∑ x ∈ range (nX + nP), ∑ z ∈ range (nX + nP), ξ x * DD x z * ξ z = ∑ K ∈ range nX, bd K * BI K e ^ 2 + ∑ i ∈ range nP, ∑ j ∈ range nP, α i * HM i j * α j := by
    rw [sum_range_add]; refine congrArg₂ _ (scongr fun K h => ?_) (scongr fun i _ => ?_)
    --> K : ℕ;  h : K < nX  ⊢ ∑ z ∈ range (nX + nP), ξ K * DD K z * ξ z = bd K * BI K ⇑e ^ 2
    · have := (F.f_box K h).2.1; simp [DD, h, Nat.lt_add_right _ h, ξ1]; /-> this : 0 < bd K  ⊢ bd K * BI K ⇑e * (bd K)⁻¹ * (bd K * BI K ⇑e) = bd K * BI K ⇑e ^ 2 -/ field_simp
    --> i : ℕ;  x✝ : i < nP
    --> ⊢ ∑ z ∈ range (nX + nP), ξ (nX + i) * DD (nX + i) z * ξ z = ∑ j ∈ range nP, α i * HM i j * α j
    · rw [sum_range_add, sum_eq_zero (by simp +contextual [DD])]; /-> ⊢ 0 + ∑ x ∈ range nP, ξ (nX + i) * DD (nX + i) (nX + x) * ξ (nX + x) = ∑ j ∈ range nP, α i * HM i j * α j -/ simp [DD, ξ2]
  have d : GB (lin nP (fun j => GB (vz j) y) vz) (lin nP (fun j => GB (vz j) y) vz) ≤ ∑ j ∈ range nP, GB (vz j) y * GB (vz j) y := by
    have p := F.f_zz fun j => GB (vz j) y
    --> p : 0 ≤ ∑ i ∈ range nP, ∑ j ∈ range nP, (GB (vz i)) y * (fun i j => dl i j - ∑ a ∈ range nD, Zf i a * ZG j a) i j * (GB (vz j)) y
    have q (i j) : ∑ a ∈ range nD, Zf i a * ZG j a = GB (vz i) (vz j) := by
      rw [vz, lin_l]; refine scongr fun a ha => congrArg _ ?_
      --> a : ℕ;  ha : a < nD  ⊢ ZG j a = (GB (vg a)) (vz j)
      rw [vz, lin_r]; /-> ⊢ ZG j a = ∑ i ∈ range nD, Zf j i * (GB (vg a)) (vg i) -/ exact scongr fun b hb => by rw [GG_eq F (by omega) (by omega)]
    simp only [mul_sub, sub_mul, sum_sub_distrib, sub_nonneg, q] at p
    --> p : ∑ x ∈ range nP, ∑ x_1 ∈ range nP, (GB (vz x)) y * (GB (vz x)) (vz x_1) * (GB (vz x_1)) y ≤ ∑ x ∈ range nP, ∑ x_1 ∈ range nP, (GB (vz x)) y * dl x x_1 * (GB (vz x_1)) y
    rw [lin_lin]; /-> ⊢ ∑ i ∈ range nP, ∑ j ∈ range nP, (GB (vz i)) y * (GB (vz i)) (vz j) * (GB (vz j)) y ≤ … -/ exact p.trans_eq (scongr fun i h => by simp [dl, h])
  have z : GLf e (lin nP (fun j => GB (vz j) y) vz) = 0 := by simp [lin, Lz]
  have g := green2 F (y - lin nP (fun j => GB (vz j) y) vz) e
  --> g : 2 * (GLf e) (y - lin nP (fun j => (GB (vz j)) y) vz) ≤ th1 * (kin e) e + k1 * (ip e) e + (GB (y - lin nP (fun j => (GB (vz j)) y) vz)) (y - lin nP (fun j => (GB (vz j)) y) vz)
  simp only [map_sub, LinearMap.sub_apply, (GBP F).s y (lin _ _ _), lin_l _ _ _ _ y] at g
  --> g : 2 * ((GLf e) y - (GLf e) (lin nP (fun j => (GB (vz j)) y) vz)) ≤ th1 * (kin e) e + k1 * (ip e) e + ((GB y) y - ∑ i ∈ range nP, (GB (vz i)) y * (GB (vz i)) y - (∑ i ∈ range nP, (GB (vz i)) y * (GB (vz i)) y - (GB (lin nP (fun j => (GB (vz j)) y) vz)) (lin nP (fun j => (GB (vz j)) y) vz)))
  linarith
lemma φ_lm {i} (h : i < nP) : φ i = lin (lm (cl i)) (Cf i) G := by
  have := F.cls h; unfold lm; split_ifs; /-> this : cl i ≤ nC ∧ (cl i = 0 ↔ m ≤ i);  h✝ : cl i = 0  ⊢ φ i = lin nB (Cf i) G -/ exacts [rfl, F.small (by omega)]
lemma res_eq {i j} (hi : i < nP) (hj : j < nP) (e : cl i = cl j) : res i j = ip (Ro (cl i) (φ i) - fit i) (Ro (cl j) (φ j) - fit j) := by
  have a {i} (h : i < nP) (k) : RG i k = ip (Ro (cl i) (φ i)) (G k) := by
    rw [φ_lm F h, lin_map (Ro _), lin_l]; /-> ⊢ RG i k = ∑ i_1 ∈ range (lm (cl i)), Cf i i_1 * (ip ((Ro (cl i)) (G i_1))) (G k) -/ exact scongr fun a h => by simp [Ro, lap2_eq, VG_eq h]
  have b : ∑ b ∈ range (lm (cl j)), Cf j b * RR i b = ip (Ro (cl i) (φ i)) (Ro (cl j) (φ j)) := by
    rw [φ_lm F hj, lin_map (Ro _), lin_r, ← e]; refine scongr fun b hb => congrArg _ ?_
    --> b : ℕ;  hb : b < lm (cl i)  ⊢ RR i b = (ip ((Ro (cl i)) (φ i))) ((Ro (cl i)) (G b))
    rw [φ_lm F hi, lin_map (Ro _), lin_l]; refine scongr fun a ha => congrArg _ ?_
    --> a : ℕ;  ha : a < lm (cl i)
    --> ⊢ (if b ≤ a then RRl (cl i) a b else RRl (cl i) b a) = (ip ((Ro (cl i)) (G a))) ((Ro (cl i)) (G b))
    split_ifs with h; /-> h : b ≤ a  ⊢ RRl (cl i) a b = (ip ((Ro (cl i)) (G a))) ((Ro (cl i)) (G b)) -/ exacts [RRl_eq ha h, (RRl_eq hb (by omega)).trans (ipP.s ..)]
  rw [res, b]; simp only [a hi, a hj, FG, ov_eq, ← lin_r, ipP.s (G _) (lin _ _ _), mul_sub, sum_sub_distrib]
  --> ⊢ (ip ((Ro (cl i)) (φ i))) ((Ro (cl j)) (φ j)) + ((ip (lin nF (Ft i) G)) (lin nF (Ft j) G) - (ip ((Ro (cl i)) (φ i))) (lin nF (Ft j) G) - (ip ((Ro (cl j)) (φ j))) (lin nF (Ft i) G)) = …
  simp only [fit, map_sub, LinearMap.sub_apply, ipP.s (lin _ _ _) (Ro _ _)]; /-> ⊢ … = (ip ((Ro (cl i)) (φ i))) ((Ro (cl j)) (φ j)) - (ip ((Ro (cl j)) (φ j))) (lin nF (Ft i) G) - ((ip ((Ro (cl i)) (φ i))) (lin nF (Ft j) G) - (ip (lin nF (Ft i) G)) (lin nF (Ft j) G)) -/ ring
lemma uc_sum (α v) : ∑ c ∈ range (nC + 1), uc α c v = lin nP α v := by
  simp only [uc, lin]; rw [sum_comm]; /-> ⊢ ∑ y ∈ range nP, ∑ x ∈ range (nC + 1), (dl (cl y) x * α y) • v y = ∑ i ∈ range nP, α i • v i -/ exact scongr fun i h => by simp [dl, (F.cls h).1]
lemma HM_eq (α : ℕ → ℝ) : ∑ i ∈ range nP, ∑ j ∈ range nP, α i * HM i j * α j = ∑ i ∈ range nP, ∑ j ∈ range nP, M1 i j * (α i * α j)
    + th * kin (lin nP α φ) (lin nP α φ) + mu * ip (lin nP α φ) (lin nP α φ) + ∑ c ∈ range (nC + 1), ((2 - dl c 0) * ip (ml (va c) (uc α c φ)) (uc α 0 φ)
    - ec c * ip (uc α c φ) (uc α c φ) - ip (Ro c (uc α c φ) - uc α c fit) (Ro c (uc α c φ) - uc α c fit) / kr c) := by
  have s (c v w) : uc α c v - uc α c w = uc α c fun i => v i - w i := by simp [uc, lin, smul_sub]
  simp only [uc_map α _ _ Ro, uc_map α _ _ fun c => ml (va c), s]
  --> ⊢ … = … + ∑ x ∈ range (nC + 1), ((2 - dl x 0) * (ip (uc α x fun i => (ml (va (cl i))) (φ i))) (uc α 0 φ) - ec x * (ip (uc α x φ)) (uc α x φ) - (ip (uc α x fun i => (Ro (cl i)) (φ i) - fit i)) (uc α x fun i => (Ro (cl i)) (φ i) - fit i) / kr x)
  simp only [uc, lin_lin, mul_sum, sum_div, ← sum_add_distrib, ← sum_sub_distrib, sum_comm (s := range (nC + 1))]
  refine scongr fun i hi => scongr fun j hj => ?_
  --> i : ℕ;  hi : i < nP;  j : ℕ;  hj : j < nP  ⊢ (long)
  have v : VM i j = ip (ml (va (cl i)) (φ i)) (φ j) := by
    rw [φ_lm F hi, φ, lin_r]; refine scongr fun b _ => congrArg _ ?_
    --> b : ℕ;  x✝ : b < nB  ⊢ VH i b = (ip ((ml (va (cl i))) (lin (lm (cl i)) (Cf i) G))) (G b)
    rw [lin_map (ml _), lin_l]; /-> ⊢ VH i b = ∑ i_1 ∈ range (lm (cl i)), Cf i i_1 * (ip ((ml (va (cl i))) (G i_1))) (G b) -/ exact scongr fun a h => by rw [VG_eq h]
  rw [sum_eq_single_of_mem (cl i) (by simp [(F.cls hi).1]) fun c _ h => by simp [dl, h.symm], HM, KM_eq, F.orth hi hj, v, dl_eq (cl i) (cl i), if_pos rfl, dl_comm (cl j) (cl i), dl_eq (cl i) (cl j)]
  split_ifs with e
  --> e : cl i = cl j  ⊢ (long)
  · rw [res_eq F hi hj e]; ring
  --> e : ¬cl i = cl j  ⊢ (long)
  · ring
lemma cross {c} (h : c < nC) (α r) : 0 ≤ dn (c + 1) / dt (c + 1) * ip (uc α (c + 1) φ) (uc α (c + 1) φ) + 2 * ip (ml (vx (c + 1) - va (c + 1)) (uc α (c + 1) φ)) r + dt (c + 1) * ip r r := by
  have p := (F.f_del (c + 1) (by omega)).1
  --> p : 0 < dt (c + 1)
  refine (ipP.young _ r p).trans (add_le_add (add_le_add ?_ le_rfl) le_rfl)
  --> ⊢ … ((ml (vx (c + 1) - va (c + 1))) (uc α (c + 1) φ)) / dt (c + 1) ≤ dn (c + 1) / dt (c + 1) * (ip (uc α (c + 1) φ)) (uc α (c + 1) φ)
  rw [div_mul_eq_mul_div, show uc α (c + 1) φ = lin m (fun i => dl (cl i) (c + 1) * α i) φ from sum_cut F.mP fun i a b => by simp [dl, (F.cls a).2.2 b]]
  --> ⊢ (ip ((ml (vx (c + 1) - va (c + 1))) (lin m (fun i => dl (cl i) (c + 1) * α i) φ))) ((ml (vx (c + 1) - va (c + 1))) (lin m (fun i => dl (cl i) (c + 1) * α i) φ)) / dt (c + 1) ≤ dn (c + 1) * (ip (lin m (fun i => dl (cl i) (c + 1) * α i) φ)) (lin m (fun i => dl (cl i) (c + 1) * α i) φ) / dt (c + 1)
  gcongr; /-> ⊢ (ip ((ml (vx (c + 1) - va (c + 1))) (lin m (fun i => dl (cl i) (c + 1) * α i) φ))) ((ml (vx (c + 1) - va (c + 1))) (lin m (fun i => dl (cl i) (c + 1) * α i) φ)) ≤ dn (c + 1) * (ip (lin m (fun i => dl (cl i) (c + 1) * α i) φ)) (lin m (fun i => dl (cl i) (c + 1) * α i) φ) -/ exact delta F (by omega) (by omega) α
lemma decomp (f) : ∃ α, ∀ i < nP, ip (ζ i) (f - lin nP α φ) = 0 := by
  let X : Matrix (Fin nP) (Fin nP) ℝ := .of fun i j => ip (ζ i) (φ j)
  have : Function.Injective X.mulVecLin := (injective_iff_map_eq_zero _).2 fun x h => by
    --> x : Fin nP → ℝ;  h : X.mulVecLin x = 0  ⊢ x = 0
    have p := F.f_dual.2.2 fun i => if h : i < nP then x ⟨i, h⟩ else 0
    --> p : 0 ≤ ∑ i ∈ range nP, ∑ j ∈ range nP, (if h : i < nP then x ⟨i, h⟩ else 0) * (fun i j => ∑ a ∈ range nB, Cf j a * DG i a - dl i j / 2) i j * if h : j < nP then x ⟨j, h⟩ else 0
    have q (i : Fin nP) : ∑ j : Fin nP, ip (lin nD (Du i) G) (lin nB (Cf j) G) * x j = 0 := congrFun h i
    simp only [DG, ov_eq, ← lin_l, ← lin_r, mul_sub, sub_mul, sum_sub_distrib] at p
    --> p : 0 ≤ (∑ x_1 ∈ range nP, ∑ x_2 ∈ range nP, (if h : x_1 < nP then x ⟨x_1, h⟩ else 0) * (ip (lin nD (Du x_1) G)) (lin nB (Cf x_2) G) * if h : x_2 < nP then x ⟨x_2, h⟩ else 0) - ∑ x_1 ∈ range nP, ∑ x_2 ∈ range nP, (if h : x_1 < nP then x ⟨x_1, h⟩ else 0) * (dl x_1 x_2 / 2) * if h : x_2 < nP then x ⟨x_2, h⟩ else 0
    simp [sum_range, mul_assoc, ← mul_sum, q, dl, Fin.val_inj, ite_div] at p
    --> p : ∑ x_1, x x_1 * (2⁻¹ * x x_1) ≤ 0
    have n (i) : 0 ≤ x i * (2⁻¹ * x i) := by nlinarith [sq_nonneg (x i)]
    ext i; have := (single_le_sum (fun i _ => n i) (mem_univ i)).trans p
    --> i : Fin nP;  this : x i * (2⁻¹ * x i) ≤ 0  ⊢ x i = 0 i
    simpa using this.antisymm (n i)
  obtain ⟨x, h⟩ := LinearMap.surjective_of_injective this fun i => ip (ζ i) f
  --> x : Fin nP → ℝ;  h : X.mulVecLin x = fun i => (ip (ζ ↑i)) f
  refine ⟨fun i => if h : i < nP then x ⟨i, h⟩ else 0, fun i hi => ?_⟩
  --> i : ℕ;  hi : i < nP  ⊢ (ip (ζ i)) (f - lin nP (fun i => if h : i < nP then x ⟨i, h⟩ else 0) φ) = 0
  rw [map_sub, lin_r, sub_eq_zero]; /-> ⊢ (ip (ζ i)) f = ∑ i_1 ∈ range nP, (if h : i_1 < nP then x ⟨i_1, h⟩ else 0) * (ip (ζ i)) (φ i_1) -/ simpa [X, sum_range, Matrix.mulVec, dotProduct, mul_comm] using (congrFun h ⟨i, hi⟩).symm
lemma onebody (f) : 0 ≤ th * kin f f + mu * ip f f + loc vx f + qf m M1 f := by
  obtain ⟨α, hζ⟩ := decomp F f
  --> α : ℕ → ℝ;  hζ : ∀ i < nP, (ip (ζ i)) (f - lin nP α φ) = 0
  obtain ⟨e, hf⟩ : ∃ e, f = lin nP α φ + e := ⟨_, (add_sub_cancel ..).symm⟩
  rw [hf, add_sub_cancel_left] at hζ
  --> hζ : ∀ i < nP, (ip (ζ i)) e = 0
  have he (i) (h : i < m) : ip (φ i) e = 0 := by
    rw [← hζ i (h.trans_le F.mP), ζ, lin, sum_cut F.f_dual.1 fun k _ a => by simp [Du, h, a.not_gt], scongr fun k a => by rw [Du, if_pos h, if_pos a]]; /-> ⊢ (ip (φ i)) e = (ip (∑ i_1 ∈ range nB, Cf i i_1 • G i_1)) e -/ rfl
  have hα (i) (h : i ∈ range m) : ip (φ i) f = α i := by rw [mem_range] at h; /-> h : i < m -/ simp [hf, F.coef le_rfl (h.trans_le F.mP), he i h]
  have hM : qf m M1 f = ∑ i ∈ range nP, ∑ j ∈ range nP, M1 i j * (α i * α j) := by
    rw [sum_cut F.mP fun i _ a => by simp [M1, a.not_gt, (F.f_orb.2.2.1.trans a).not_gt]]; refine sum_congr rfl fun i hi => ?_
    --> i : ℕ;  hi : i ∈ range m
    --> ⊢ ∑ j ∈ range m, M1 i j * ((ip (φ i)) f * (ip (φ j)) f) = ∑ j ∈ range nP, M1 i j * (α i * α j)
    rw [sum_cut F.mP fun i _ a => by simp [M1, a.not_gt, (F.f_orb.2.2.1.trans a).not_gt]]; /-> ⊢ ∑ j ∈ range m, M1 i j * ((ip (φ i)) f * (ip (φ j)) f) = ∑ i_1 ∈ range m, M1 i i_1 * (α i * α i_1) -/ exact sum_congr rfl fun j hj => by rw [hα i hi, hα j hj]
  have hq : Qf f = uc α 0 φ + e := by
    rw [Qf, lin, sum_congr rfl fun i h => by rw [hα i h], hf, add_sub_right_comm]; congr 1
    --> ⊢ lin nP α φ - ∑ i ∈ range m, α i • φ i = uc α 0 φ
    rw [sub_eq_iff_eq_add, ← sub_eq_iff_eq_add']; simp only [uc, lin, ← sum_sub_distrib]
    --> ⊢ ∑ x ∈ range nP, (α x • φ x - (dl (cl x) 0 * α x) • φ x) = ∑ i ∈ range m, α i • φ i
    rw [sum_cut F.mP fun i a b => by simp [dl, (F.cls a).2.2 b]]
    --> ⊢ ∑ i ∈ range m, (α i • φ i - (dl (cl i) 0 * α i) • φ i) = ∑ i ∈ range m, α i • φ i
    exact scongr fun i h => by simp [dl, (F.cls (h.trans_le F.mP)).2, h.not_ge]
  have hl : loc vx f = ip (ml (vx 0) (Qf f)) (Qf f) + 2 * ∑ c ∈ range nC, ip (ml (vx (c + 1)) (uc α (c + 1) φ)) (Qf f) := by
    rw [loc]; congr 2; simp +contextual only [uc, ip_ml, lin_l, hα]
    --> ⊢ ∑ x ∈ range m, α x * (ip (φ x)) ((ml (vx (cl x))) (Qf f)) = ∑ c ∈ range nC, ∑ i ∈ range nP, dl (cl i) (c + 1) * α i * (ip (φ i)) ((ml (vx (c + 1))) (Qf f))
    rw [sum_comm, sum_cut F.mP fun i a b => by simp [dl, (F.cls a).2.2 b]]
    --> ⊢ … = ∑ i ∈ range m, ∑ x ∈ range nC, dl (cl i) (x + 1) * α i * (ip (φ i)) ((ml (vx (x + 1))) (Qf f))
    refine scongr fun i h => ?_
    --> i : ℕ;  h : i < m  ⊢ α i * (ip (φ i)) ((ml (vx (cl i))) (Qf f)) = …
    obtain ⟨c, a, b⟩ : ∃ c < nC, cl i = c + 1 := ⟨cl i - 1, by have := F.cls (h.trans_le F.mP); /-> this : cl i ≤ nC ∧ (cl i = 0 ↔ m ≤ i)  ⊢ cl i - 1 < nC ∧ cl i = cl i - 1 + 1 -/ omega⟩
    simp [dl, a, b]
  obtain ⟨p1, p2, -, -, -, p3, p4⟩ := F.f_par
  --> p1 : dn 0 + ∑ c ∈ range nC, dt (c + 1) ≤ epsR;  p2 : 0 < epsR;  p3 : th1 + eta ≤ th
  --> p4 : k0 + k1 + epsR + ∑ c ∈ range (nC + 1), kr c ≤ mu
  have r (c) (h : c < nC + 1) : 0 ≤ ip (Ro c (uc α c φ) - uc α c fit) (Ro c (uc α c φ) - uc α c fit) / kr c
      + 2 * (th * kin (uc α c φ) e + ip (ml (va c) (uc α c φ)) e - ip (uc α c fit) e) + kr c * ip e e := by
    convert ipP.young (Ro c (uc α c φ) - uc α c fit) e (F.f_del c h).2.1 using 4; /-> ⊢ … - (ip (uc α c fit)) e = (ip ((Ro c) (uc α c φ) - uc α c fit)) e -/ simp [Ro, kin_lap]
  have d0 := delta0 F (Qf f)
  --> d0 : (ip ((ml (va 0 - vx 0)) (Qf f))) (Qf f) ≤ dn 0 * (ip (Qf f)) (Qf f)
  have d1 := snn (n := nC) fun c h => cross F h α (Qf f)
  --> d1 : 0 ≤ ∑ i ∈ range nC, (dn (i + 1) / dt (i + 1) * (ip (uc α (i + 1) φ)) (uc α (i + 1) φ) + 2 * (ip ((ml (vx (i + 1) - va (i + 1))) (uc α (i + 1) φ))) (Qf f) + dt (i + 1) * (ip (Qf f)) (Qf f))
  have q1 := mul_le_mul_of_nonneg_right p1 (ipP.p (Qf f))
  --> q1 : (dn 0 + ∑ c ∈ range nC, dt (c + 1)) * (ip (Qf f)) (Qf f) ≤ epsR * (ip (Qf f)) (Qf f)
  have q2 : epsR * ip (Qf f) (Qf f) = epsR * (ip (uc α 0 φ) (uc α 0 φ) + ip e e + 2 * ip (uc α 0 φ) e) := by
    simp only [hq, map_add, LinearMap.add_apply, ipP.s e (uc _ _ _)]; /-> ⊢ epsR * ((ip (uc α 0 φ)) (uc α 0 φ) + (ip (uc α 0 φ)) e + ((ip (uc α 0 φ)) e + (ip e) e)) = … -/ ring
  have q3 := mul_le_mul_of_nonneg_right p3 (kinP.p e)
  --> q3 : (th1 + eta) * (kin e) e ≤ th * (kin e) e
  have q4 := mul_le_mul_of_nonneg_right p4 (ipP.p e)
  --> q4 : (k0 + k1 + epsR + ∑ c ∈ range (nC + 1), kr c) * (ip e) e ≤ mu * (ip e) e
  have b := birman F e hζ α
  --> b : ∑ K ∈ range nX, bd K * BI K ⇑e ^ 2 ≤ 2 * (ip (lin nP α fit2)) e + th1 * (kin e) e + k1 * (ip e) e + ∑ i ∈ range nP, ∑ j ∈ range nP, α i * HM i j * α j
  have x := boxes F e
  --> x : -(ip ((ml (va 0)) e)) e - k0 * (ip e) e ≤ eta * (kin e) e + ∑ K ∈ range nX, bd K * BI K ⇑e ^ 2
  replace r := snn r
  --> r : 0 ≤ ∑ i ∈ range (nC + 1), ((ip ((Ro i) (uc α i φ) - uc α i fit)) ((Ro i) (uc α i φ) - uc α i fit) / kr i + 2 * (th * (kin (uc α i φ)) e + (ip ((ml (va i)) (uc α i φ))) e - (ip (uc α i fit)) e) + kr i * (ip e) e)
  have s (B : S →ₗ[ℝ] S →ₗ[ℝ] ℝ) (v) : ∑ c ∈ range (nC + 1), B (uc α c v) e = B (lin nP α v) e := by simp [← uc_sum F]
  have o : ip (lin nP α φ) e = ip (uc α 0 φ) e := by
    rw [uc, lin_l, lin_l]; refine scongr fun i hi => ?_
    --> i : ℕ;  hi : i < nP  ⊢ α i * (ip (φ i)) e = dl (cl i) 0 * α i * (ip (φ i)) e
    rcases lt_or_ge i m with h | h
    --> h : i < m
    · simp [he i h]
    --> h : m ≤ i
    · simp [dl, (F.cls hi).2.2 h]
  have o2 : ip (lin nP α fit2) e = ip (lin nP α fit) e + (mu - epsR) * ip (lin nP α φ) e := by
    have k (i) : fit2 i = fit i + (mu - epsR) • φ i := by
      simp only [fit2, fit, φ, lin, F2, add_smul, sum_add_distrib, smul_sum]; congr 1
      --> ⊢ ∑ x ∈ range nF, (if x < nB then (mu - epsR) * Cf i x else 0) • G x = ∑ x ∈ range nB, (mu - epsR) • Cf i x • G x
      rw [sum_cut F.f_orb.2.2.2.2.1 fun k _ a => by simp [a.not_gt]]; /-> ⊢ ∑ i_1 ∈ range nB, (if i_1 < nB then (mu - epsR) * Cf i i_1 else 0) • G i_1 = … -/ exact scongr fun k a => by rw [if_pos a, mul_smul]
    simp only [lin_l, mul_sum, ← sum_add_distrib]; /-> ⊢ ∑ i ∈ range nP, α i * (ip (fit2 i)) e = ∑ x ∈ range nP, (α x * (ip (fit x)) e + (mu - epsR) * (α x * (ip (φ x)) e)) -/ exact scongr fun i _ => by simp [k]; /-> i : ℕ;  x✝ : i < nP  ⊢ α i * ((ip (fit i)) e + (mu - epsR) * (ip (φ i)) e) = α i * (ip (fit i)) e + (mu - epsR) * (α i * (ip (φ i)) e) -/ ring
  rw [o2] at b
  --> b : ∑ K ∈ range nX, bd K * BI K ⇑e ^ 2 ≤ 2 * ((ip (lin nP α fit)) e + (mu - epsR) * (ip (lin nP α φ)) e) + th1 * (kin e) e + k1 * (ip e) e + …
  rw [HM_eq F] at b
  --> b : ∑ K ∈ range nX, bd K * BI K ⇑e ^ 2 ≤ … + (∑ i ∈ range nP, ∑ j ∈ range nP, M1 i j * (α i * α j) + th * (kin (lin nP α φ)) (lin nP α φ) + mu * (ip (lin nP α φ)) (lin nP α φ) + ∑ c ∈ range (nC + 1), ((2 - dl c 0) * (ip ((ml (va c)) (uc α c φ))) (uc α 0 φ) - ec c * (ip (uc α c φ)) (uc α c φ) - (ip ((Ro c) (uc α c φ) - uc α c fit)) ((Ro c) (uc α c φ) - uc α c fit) / kr c))
  obtain ⟨R, hR⟩ : ∃ R : ℕ → S, ∀ c, Ro c (uc α c φ) - uc α c fit = R c := ⟨_, fun _ => rfl⟩
  generalize ip (Qf f) (Qf f) = H at *
  --> H : ℝ;  d0 : (ip ((ml (va 0 - vx 0)) (Qf f))) (Qf f) ≤ dn 0 * H
  --> d1 : 0 ≤ ∑ i ∈ range nC, (… + dt (i + 1) * H)
  --> q1 : (dn 0 + ∑ c ∈ range nC, dt (c + 1)) * H ≤ epsR * H
  --> q2 : epsR * H = epsR * ((ip (uc α 0 φ)) (uc α 0 φ) + (ip e) e + 2 * (ip (uc α 0 φ)) e)
  simp only [hR, sum_add_distrib, sum_sub_distrib, ← mul_sum, ← sum_mul, s] at r b d1
  --> r : 0 ≤ ∑ x ∈ range (nC + 1), (ip (R x)) (R x) / kr x + 2 * (th * (kin (lin nP α φ)) e + ∑ x ∈ range (nC + 1), (ip ((ml (va x)) (uc α x φ))) e - (ip (lin nP α fit)) e) + (∑ i ∈ range (nC + 1), kr i) * (ip e) e
  --> b : ∑ K ∈ range nX, bd K * BI K ⇑e ^ 2 ≤ … + (… + (∑ x ∈ range (nC + 1), (2 - dl x 0) * (ip ((ml (va x)) (uc α x φ))) (uc α 0 φ) - ∑ x ∈ range (nC + 1), ec x * (ip (uc α x φ)) (uc α x φ) - ∑ x ∈ range (nC + 1), (ip (R x)) (R x) / kr x))
  --> d1 : 0 ≤ ∑ x ∈ range nC, dn (x + 1) / dt (x + 1) * (ip (uc α (x + 1) φ)) (uc α (x + 1) φ) + 2 * ∑ i ∈ range nC, … + (∑ i ∈ range nC, dt (i + 1)) * H
  simp only [hl, hM, hq] at d0 d1 ⊢
  --> d0 : (ip ((ml (va 0 - vx 0)) (uc α 0 φ + e))) (uc α 0 φ + e) ≤ dn 0 * H
  --> d1 : 0 ≤ … + 2 * ∑ x ∈ range nC, (ip ((ml (vx (x + 1) - va (x + 1))) (uc α (x + 1) φ))) (uc α 0 φ + e) + (∑ i ∈ range nC, dt (i + 1)) * H
  --> ⊢ 0 ≤ th * (kin f) f + mu * (ip f) f + ((ip ((ml (vx 0)) (uc α 0 φ + e))) (uc α 0 φ + e) + 2 * ∑ x ∈ range nC, (ip ((ml (vx (x + 1))) (uc α (x + 1) φ))) (uc α 0 φ + e)) + ∑ i ∈ range nP, ∑ j ∈ range nP, M1 i j * (α i * α j)
  simp only [hf, sum_range_succ', ec, dl_eq, Nat.add_one_ne_zero, if_true, if_false, sub_zero, map_add, map_sub, LinearMap.add_apply, LinearMap.sub_apply,
    sum_add_distrib, sum_sub_distrib, ← mul_sum, kinP.s e (lin _ _ _), ipP.s e (lin _ _ _), ml_sym _ e (uc _ _ _), o] at r b d0 d1 q4 ⊢
  --> r : 0 ≤ ∑ k ∈ range nC, (ip (R (k + 1))) (R (k + 1)) / kr (k + 1) + (ip (R 0)) (R 0) / kr 0 + 2 * (th * (kin (lin nP α φ)) e + (∑ k ∈ range nC, (ip ((ml (va (k + 1))) (uc α (k + 1) φ))) e + (ip ((ml (va 0)) (uc α 0 φ))) e) - (ip (lin nP α fit)) e) + (∑ k ∈ range nC, kr (k + 1) + kr 0) * (ip e) e
  --> d0 : (ip ((ml (va 0)) (uc α 0 φ))) (uc α 0 φ) - (ip ((ml (vx 0)) (uc α 0 φ))) (uc α 0 φ) + ((ip ((ml (va 0)) (uc α 0 φ))) e - (ip ((ml (vx 0)) (uc α 0 φ))) e) + ((ip ((ml (va 0)) (uc α 0 φ))) e - (ip ((ml (vx 0)) (uc α 0 φ))) e + ((ip ((ml (va 0)) e)) e - (ip ((ml (vx 0)) e)) e)) ≤ dn 0 * H
  --> d1 : 0 ≤ … + 2 * (∑ x ∈ range nC, (ip ((ml (vx (x + 1))) (uc α (x + 1) φ))) (uc α 0 φ) - ∑ x ∈ range nC, (ip ((ml (va (x + 1))) (uc α (x + 1) φ))) (uc α 0 φ) + (∑ x ∈ range nC, (ip ((ml (vx (x + 1))) (uc α (x + 1) φ))) e - ∑ x ∈ range nC, (ip ((ml (va (x + 1))) (uc α (x + 1) φ))) e)) + (∑ i ∈ range nC, dt (i + 1)) * H
  --> q4 : (k0 + k1 + epsR + (∑ k ∈ range nC, kr (k + 1) + kr 0)) * (ip e) e ≤ mu * (ip e) e  ⊢ (long)
  linarith
end One

theorem main : Facts → Claim (-158.6252) := fun F => claim F (onebody F)
```
